# The jellium model of sodium: bounds proved in Lean

## Problem

I want rigorous lower and upper bounds on the ground-state energy of the jellium model of sodium metal, in hartree per electron. There is one electron for each cube of side 6.448 bohr, so the Wigner–Seitz radius is 4 bohr. The electrons are nonrelativistic, have spin 1/2 and repel as 1/r, and a rigid, uniform positive background makes the system neutral. The energy includes the background's own. The n³ electrons move in all of space, and the background fills n × n × n cells, in the limit of large n.

## Result

The exact value is between -0.16357156 and -0.0506039. The bounds differ by 69% of the size of the lower one.

## The claim in Lean 4

```lean
import Mathlib

open MeasureTheory

abbrev Space := EuclideanSpace ℝ (Fin 3)

/-- `ψ` is a normalised state of `N` electrons, of which the first `up` have spin up. -/
def IsState (N up : ℕ) (ψ : (Fin N → Space) → ℝ) : Prop :=
  ContDiff ℝ (⊤ : ℕ∞) ψ ∧ HasCompactSupport ψ ∧
    (∀ i j : Fin N, i ≠ j → (i.val < up ↔ j.val < up) → ∀ x, ψ (x ∘ Equiv.swap i j) = -ψ x) ∧
    ∫ x, ψ x ^ 2 = 1

noncomputable def kinetic {N : ℕ} (ψ : (Fin N → Space) → ℝ) : ℝ :=
  1 / 2 * ∫ x, ∑ i, ∑ k, fderiv ℝ ψ x (Pi.single i (EuclideanSpace.single k 1)) ^ 2

/-- The mean energy of `ψ`, if particles at `x` have the potential energy `V x`. -/
noncomputable def energy {N : ℕ} (V ψ : (Fin N → Space) → ℝ) : ℝ :=
  kinetic ψ + ∫ x, V x * ψ x ^ 2

/-- The edges of a cell, which has one electron and a unit of uniform positive charge. -/
noncomputable def edge : Fin 3 → Space :=
  ![!₂[6.448, 0, 0], !₂[0, 6.448, 0], !₂[0, 0, 6.448]]

/-- The electric potential at `r` of the positive charge in `n` cells along each edge. -/
noncomputable def background (n : ℕ) (r : Space) : ℝ :=
  ∫ t in Set.Icc (0 : Fin 3 → ℝ) (fun _ => n), 1 / ‖r - ∑ k, t k • edge k‖

/-- The Coulomb energy of electrons at `x` and of that positive charge. -/
noncomputable def coulomb {N : ℕ} (n : ℕ) (x : Fin N → Space) : ℝ :=
  (∑ i, ∑ j ∈ Finset.Iio i, 1 / ‖x i - x j‖) - (∑ i, background n (x i)) +
    (∫ t in Set.Icc (0 : Fin 3 → ℝ) (fun _ => n), background n (∑ k, t k • edge k)) / 2

/-- At every large enough size, every state's energy per electron is at least `bound`. -/
def Claim (bound : ℝ) : Prop :=
  ∀ᶠ n : ℕ in Filter.atTop, ∀ ψ, IsState (n ^ 3) (n ^ 3 / 2) ψ →
    n ^ 3 * bound ≤ energy (coulomb n) ψ
```

## Numerical facts

These assertions were checked in ball arithmetic. The proof assumes them, as the proposition `Facts` about exact real numbers, with their definitions in the namespace `Numerics`. A body of `...` stands for an array in the certificate.

```python
bits = 128

# ---------- Jellium/System.py
# The system, and the bounds on its energy per electron. Units are bohr and hartree.
cell_volume = 268.086587392
spin_fraction = 0.5
lower_bound = -0.16357156
upper_bound = -0.0506039


# ---------- Jellium/Lower/Seas.py
# The kinetic energy per electron of the free gas, which has a Fermi sea for each spin. One sea
# holds the fraction x of the electrons. FreeGas.lean identifies this with `freeKinetic`.
def lo_sea_kinetic(x: Real) -> Real:
    return 3 / 10 * x * exp(log(6 * pi**2 * (1 / cell_volume) * x) * (2 / 3)) if 0 < x else 0

lo_free_kinetic = lo_sea_kinetic(spin_fraction) + lo_sea_kinetic(1 - spin_fraction)


# ---------- Jellium/Lower/Onsager/Check.py
# Onsager's bound: the Coulomb energy per electron is at least minus this. See Lower/Onsager.lean.
lo_coulomb = 3 / 2 * exp(log(1 / cell_volume) * (1 / 3))
assert 0 < cell_volume
assert lower_bound < show(lo_free_kinetic - lo_coulomb)


# ---------- Jellium/Upper/Crystal/Lines.py
# The upper bound is the energy of a crystal. Its orbitals are sums of products of linear splines,
# and two sums of products enclose 1 / r. So all its integrals are along lines. Crystal/Splines.lean
# derives their formulas, and Crystal/Bands.lean proves these tables right.

# Axes of the same kind k have the same splines, one for each band. The sites are whole numbers of
# half-steps apart, and `up_cuts` nodes cut each half-step into equal steps.
def up_kinds() -> Nat: ...
def up_kind(axis: Nat) -> Nat: ...
def up_strain(k: Nat) -> Real: ...
def up_cuts(k: Nat) -> Nat: ...
def up_bands() -> Nat: ...
def up_nodes() -> Nat: ...
def up_sample(k: Nat, a: Nat, i: Nat) -> Real: ...

# Half the edge of the body-centred cell, along an axis of kind k. Whatever the strains are, that
# cell has the volume of two electrons.
@table(up_kinds())
def up_half_step(k: Nat) -> Real:
    total = sum(up_strain(up_kind(axis)) for axis in range(3))
    return exp(up_strain(k) + (log(cell_volume / 4) - total) / 3)

# The number of steps in a half-step.
def up_stride(k: Nat) -> Nat:
    return up_cuts(k) + 1

def up_step(k: Nat) -> Real:
    return up_half_step(k) / up_stride(k)

# The value of a spline at the node i. We make it vanish at both ends.
def up_node(k: Nat, a: Nat, i: Nat) -> Real:
    return up_sample(k, a, i) if 1 < i and i + 1 < up_nodes() else 0

def up_rise(k: Nat, a: Nat, i: Nat) -> Real:
    return up_node(k, a, i + 1) - up_node(k, a, i)

# The derivative m + 1 of the product of two splines jumps by (-1)^m times this, in units of the
# step, where the node i of the band a meets the node j of the band b.
def up_kink(k: Nat, a: Nat, b: Nat, i: Nat, j: Nat, m: Nat) -> Real:
    f = up_rise(k, a, i - 1)
    g = up_rise(k, b, j - 1)
    F = up_rise(k, a, i)
    G = up_rise(k, b, j)
    slope = up_node(k, a, i) * (G - g) + up_node(k, b, j) * (F - f)
    return slope if m == 0 else 2 * (f * g - F * G)

# The overlap of two splines that are j half-steps apart. If the samples have few binary places,
# then the sum isn't rounded, and the checker can prove that it is exactly zero.
def up_overlap(k: Nat, a: Nat, b: Nat, j: Nat) -> Real:
    def kink(i: Nat, m: Nat) -> Real:
        return up_kink(k, a, b, i, i - j * up_stride(k), m)
    return up_step(k) / 6 * sum(i**2 * (3 * kink(i, 0) + i * kink(i, 1)) for i in range(up_nodes()))

# The overlap of their derivatives, for j = 0.
def up_stiffness(k: Nat, a: Nat, b: Nat) -> Real:
    return sum(up_rise(k, a, i) * up_rise(k, b, i) for i in range(up_nodes())) / up_step(k)

# The potentials. The factors of the term t are |x|^(-2/3) for t = 0, then 1, and then Gaussians
# whose exponents have evenly spaced logarithms.
def up_gaussians() -> Nat: ...
def up_start() -> Real: ...
def up_spacing() -> Real: ...

up_terms = up_gaussians() + 3
# A bound on the relative error of the trapezoidal rule of Crystal/Kernel.lean.
up_ripple = 3 / (exp(pi**2 / up_spacing()) - 1)
assert 0 < up_spacing() and up_ripple < 1

def up_logarithm(t: Nat) -> Real:
    return up_start() + up_spacing() * (real(t) - 3)

# The weights of the terms, in the potentials below and above 1 / r. The Gaussians from t = 3 on are
# those of the rule. All its wider ones add up to something between the terms 2 and 1, and all its
# narrower ones to at most the term 0.
@table(2, up_terms)
def up_weight(above: Nat, t: Nat) -> Real:
    def weight(u: Real) -> Real:
        return up_spacing() / sqrt(pi) * exp(u / 2)
    def tail(u: Real) -> Real:
        return weight(u) / (1 - exp(-up_spacing() / 2))
    wide = tail(up_logarithm(2))
    narrow = tail(-up_logarithm(up_terms))
    lower = 0 if t < 2 else wide if t == 2 else weight(up_logarithm(t))
    upper = narrow / 3 if t == 0 else wide if t == 1 else 0 if t == 2 else lower
    return lower / (1 + up_ripple) if above == 0 else upper / (1 - up_ripple)

# Repeated antiderivatives at x, of a function f with the antiderivative F and c F = x f + d f'.
def up_climb(c: Real, d: Real, x: Real, f: Real, F: Real, m: Nat) -> Real:
    return f if m == 0 else F if m == 1 else (
        x * up_climb(c, d, x, f, F, m - 1) + d * up_climb(c, d, x, f, F, m - 2)) / (c + m - 1)

# The m-th antiderivatives of |x|^p, of exp(-(s x)^2), and of the factor of the term t.
def up_power(p: Real, m: Nat, x: Real) -> Real:
    f = 0 if x == 0 else exp(log(abs(x)) * p)
    return up_climb(p + 1, 0, x, f, x * f / (p + 1), m)

def up_bell(s: Real, m: Nat, x: Real) -> Real:
    return up_climb(0, 1 / (2 * s**2), x, exp(-(s * x)**2), sqrt(pi) / (2 * s) * erf(s * x), m)

def up_tower(t: Nat, m: Nat, x: Real) -> Real:
    return (up_power(-2 / 3, m, x) if t == 0 else up_power(0, m, x) if t == 1
            else up_bell(exp(up_logarithm(t) / 2), m, x))

# The offset o stands for up_reach - o half-steps.
def up_reach() -> Nat: ...

up_offsets = 2 * up_reach() + 1
up_span = 2 * up_nodes() + up_offsets * sum(up_stride(k) for k in range(up_kinds()))

# The antiderivative m + 4 of the factor of the term t, at every separation of two nodes.
@table(up_kinds(), up_terms, up_span, 3)
def up_smoothed(k: Nat, t: Nat, i: Nat, m: Nat) -> Real:
    return up_tower(t, m + 4, up_step(k) * (real(i) - up_nodes() - up_reach() * up_stride(k)))

# The kinks of the product of two splines with the offset o, in atomic units.
@table(up_kinds(), up_offsets, up_bands(), up_bands(), 2, 2 * up_nodes())
def up_jump(k: Nat, o: Nat, a: Nat, b: Nat, m: Nat, i: Nat) -> Real:
    j = i + o * up_stride(k) - up_reach() * up_stride(k)
    return up_kink(k, a, b, i, j, m) / up_step(k)**(m + 1)

# The sum of the products of two such kinks, over the pairs of nodes with the lag i - up_nodes,
# times (-1)^l. It serves for all the terms of the potential.
@table(up_kinds(), up_offsets, up_bands(), up_bands(), up_bands(), up_bands(), 2 * up_nodes(), 2, 2)
def up_lagged(k: Nat, o: Nat, a: Nat, b: Nat, c: Nat, d: Nat, i: Nat, m: Nat, l: Nat) -> Real:
    n = up_nodes()
    return (-1)**l * sum(up_jump(k, o, a, b, m, j + i - n) * up_jump(k, o, c, d, l, j)
                         for j in range(n))

# The interaction through the factor t of the products a b and c d. In the direct term the two
# products have the offset o, and in the exchange term the two factors of each product have it.
@table(2, up_kinds(), up_offsets, up_bands(), up_bands(), up_bands(), up_bands(), up_terms)
def up_line(exchange: Nat, k: Nat, o: Nat, a: Nat, b: Nat, c: Nat, d: Nat, t: Nat) -> Real:
    within = up_reach() if exchange == 0 else o
    between = (o if exchange == 0 else up_reach()) * up_stride(k)
    return sum(up_lagged(k, within, a, b, c, d, i, m, l) * up_smoothed(k, t, i + between, m + l)
               for i in range(2 * up_nodes()) for m in range(2) for l in range(2))


# ---------- Jellium/Upper/Crystal/Sites.py
# The weighted graph state of Crystal/States.lean. We find the density matrices of one and two
# sites, and Crystal/Bonds.lean proves them right. The letters s, t and u are levels, and capitals
# belong to the second site. A last index c picks the real (0) or imaginary (1) part of a number.

# The product of a + i b and x + i y.
def up_times(a: Real, b: Real, x: Real, y: Real, c: Nat) -> Real:
    return a * x - b * y if c == 0 else a * y + b * x

# The offsets of the sites that are correlated with the origin. It comes first, and then the other
# ends of its bonds.
def up_sites() -> Nat: ...
def up_bonds() -> Nat: ...
def up_site(r: Nat, axis: Nat) -> Nat: ...

# The place in that list of the difference of two sites, or 0 if it isn't there.
@table(up_sites(), up_sites())
def up_minus(i: Nat, j: Nat) -> Nat:
    return sum(r if up_site(r, 0) + up_site(j, 0) == up_site(i, 0) + up_reach()
               and up_site(r, 1) + up_site(j, 1) == up_site(i, 1) + up_reach()
               and up_site(r, 2) + up_site(j, 2) == up_site(i, 2) + up_reach() else 0
               for r in range(up_sites()))

# The sites lie on a body-centred lattice, and none is listed twice. The list has every site within
# two bonds of the origin.
assert up_bonds() < up_sites()
assert all(up_site(0, axis) == up_reach() for axis in range(3))
assert all(up_site(r, axis) % 2 == up_site(r, 2) % 2
           for r in range(up_sites()) for axis in range(2))
assert all(up_minus(r, 0) == r for r in range(up_sites()))
assert all(i == j or 0 < up_minus(i, j)
           for i in range(up_bonds() + 1) for j in range(up_bonds() + 1))

# The initial wave function of each electron, and the phases of the bonds.
def up_levels() -> Nat: ...
def up_initial(s: Nat) -> Real: ...
def up_phase(r: Nat, s: Nat, t: Nat) -> Real: ...

up_total = sum(up_initial(s)**2 for s in range(up_levels()))

def up_amplitude(s: Nat) -> Real:
    return up_initial(s) / sqrt(up_total)

def up_angle(r: Nat, s: Nat, t: Nat) -> Real:
    return up_phase(r, s, t) if 0 < r and r <= up_bonds() else 0

assert 0 < up_total
# A bond looks the same from both its ends.
assert all(up_angle(up_minus(0, r), t, s) == up_angle(r, s, t)
           for r in range(up_sites()) for s in range(up_levels()) for t in range(up_levels()))

# A neighbour in the level u turns the coherence of the levels s and t, and so damps it on average.
def up_turn(r: Nat, s: Nat, t: Nat, u: Nat, c: Nat) -> Real:
    angle = up_angle(r, t, u) - up_angle(r, s, u)
    return cos(angle) if c == 0 else sin(angle)

@table(up_sites(), up_levels(), up_levels(), 2)
def up_damping(r: Nat, s: Nat, t: Nat, c: Nat) -> Real:
    return sum(up_amplitude(u)**2 * up_turn(r, s, t, u, c) for u in range(up_levels()))

# We shall divide by the dampings.
assert all(0 < up_damping(r, s, t, 0)**2 + up_damping(r, s, t, 1)**2
           for r in range(up_sites()) for s in range(up_levels()) for t in range(up_levels()))

# The density matrix of one site, after i of its bonds.
@table(up_bonds() + 1, up_levels(), up_levels(), 2)
def up_one(i: Nat, s: Nat, t: Nat, c: Nat) -> Real:
    return (up_amplitude(s) * up_amplitude(t) if c == 0 else 0) if i == 0 else up_times(
        up_one(i - 1, s, t, 0), up_one(i - 1, s, t, 1),
        up_damping(i, s, t, 0), up_damping(i, s, t, 1), c)

# The turn, divided by its mean.
def up_twist(r: Nat, s: Nat, t: Nat, u: Nat, c: Nat) -> Real:
    x = up_damping(r, s, t, 0)
    y = up_damping(r, s, t, 1)
    return up_times(up_turn(r, s, t, u, 0), up_turn(r, s, t, u, 1), x, -y, c) / (x**2 + y**2)

@table(up_bonds() + 1, up_levels(), up_levels(), up_levels(), 2)
def up_arm(r: Nat, s: Nat, t: Nat, u: Nat, c: Nat) -> Real:
    return up_amplitude(u) * up_twist(r, s, t, u, c)

# The density matrix of two sites has a factor for each of them ...
@table(up_sites(), up_levels(), up_levels(), up_levels(), 2)
def up_end(r: Nat, s: Nat, t: Nat, u: Nat, c: Nat) -> Real:
    return up_times(up_one(up_bonds(), s, t, 0), up_one(up_bonds(), s, t, 1),
                    up_twist(r, s, t, u, 0), up_twist(r, s, t, u, 1), c)

# ... and one for each neighbour that they share, through the bonds i and j.
def up_shared(i: Nat, j: Nat, s: Nat, S: Nat, t: Nat, T: Nat, c: Nat) -> Real:
    return sum(up_times(up_arm(i, s, t, u, 0), up_arm(i, s, t, u, 1),
                        up_arm(j, S, T, u, 0), up_arm(j, S, T, u, 1), c)
               for u in range(up_levels())) if 0 < j and j <= up_bonds() else real(1 - c)

# The real part of the number (x, y) times those factors, for the first i bonds.
def up_chain(r: Nat, s: Nat, S: Nat, t: Nat, T: Nat, x: Real, y: Real, i: Nat) -> Real:
    a = up_shared(i, up_minus(i, r), s, S, t, T, 0)
    b = up_shared(i, up_minus(i, r), s, S, t, T, 1)
    return x if i == 0 else up_chain(
        r, s, S, t, T, up_times(x, y, a, b, 0), up_times(x, y, a, b, 1), i - 1)

# The real part of (x, y) times the density matrix of the origin and the site r.
def up_two(r: Nat, s: Nat, S: Nat, t: Nat, T: Nat, x: Real, y: Real) -> Real:
    back = up_minus(0, r)
    def ends(c: Nat) -> Real:
        return up_times(up_end(r, s, t, T, 0), up_end(r, s, t, T, 1),
                        up_end(back, S, T, s, 0), up_end(back, S, T, s, 1), c)
    def start(c: Nat) -> Real:
        return up_times(x, y, ends(0), ends(1), c)
    return up_chain(r, s, S, t, T, start(0), start(1), up_bonds())


# ---------- Jellium/Upper/Crystal/Check.py
# The energy of the crystal, as in `Solid.le_energy`. Crystal/Levels.lean proves that the orbitals
# are orthonormal and their matrix elements right, and Crystal/Peaks.lean bounds the sum over the
# reciprocal lattice. The indices p and q are products of three splines, s and t are levels, and
# capitals belong to the second site. A last index c picks the real or imaginary part.

# The products of three splines. In the antiferromagnet, the sites of one spin are an even number of
# half-steps apart. The ferromagnet also needs orthogonal splines at odd offsets, along one axis.
def up_products() -> Nat: ...
def up_band(p: Nat, axis: Nat) -> Nat: ...
def up_ferromagnet() -> Nat: ...

# The overlap of two products along one axis, when they are j half-steps apart.
def up_factor(axis: Nat, p: Nat, q: Nat, j: Nat) -> Real:
    return up_overlap(up_kind(axis), up_band(p, axis), up_band(q, axis), j)

# The squared norm of a product.
@table(up_products())
def up_norm(p: Nat) -> Real:
    return prod(up_factor(axis, p, p, 0) for axis in range(3))

assert 0 < cell_volume
assert all(0 < up_norm(p) for p in range(up_products()))
# The products are exactly orthogonal, both on one site and on two sites of the same spin.
assert all(p == q or prod(up_factor(axis, p, q, 0) for axis in range(3)) == 0
           for p in range(up_products()) for q in range(up_products()))
assert all(j == 0 or j % 2 == 1 and (axis < 2 or up_ferromagnet() == 0)
           or up_factor(axis, p, q, j) == 0
           for p in range(up_products()) for q in range(up_products()) for axis in range(3)
           for j in range(up_nodes() // up_stride(up_kind(axis)) + 1))
assert up_levels() <= up_products()

# The orbitals mix those products. They are orthonormal because they come from reflections.
def up_axis(i: Nat, p: Nat, c: Nat) -> Real: ...

# The projector on the axis of the reflection i.
@table(up_levels(), up_products(), up_products(), 2)
def up_projector(i: Nat, q: Nat, p: Nat, c: Nat) -> Real:
    return up_times(up_axis(i, q, 0), -up_axis(i, q, 1), up_axis(i, p, 0), up_axis(i, p, 1), c) / (
        sum(up_axis(i, j, 0)**2 + up_axis(i, j, 1)**2 for j in range(up_products())))

# The row s of the identity matrix, after i reflections.
@table(up_levels() + 1, up_levels(), up_products(), 2)
def up_reflected(i: Nat, s: Nat, p: Nat, c: Nat) -> Real:
    return (real(1) if p == s and c == 0 else 0) if i == 0 else 2 * sum(
        up_times(up_reflected(i - 1, s, q, 0), up_reflected(i - 1, s, q, 1),
                 up_projector(i - 1, q, p, 0), up_projector(i - 1, q, p, 1), c)
        for q in range(up_products())) - up_reflected(i - 1, s, p, c)

# The coefficient of the product p in the orbital of the level s.
@table(up_levels(), up_products(), 2)
def up_mixing(s: Nat, p: Nat, c: Nat) -> Real:
    return up_reflected(up_levels(), s, p, c) / sqrt(up_norm(p))

# The number x + i y times that coefficient, or times its conjugate.
def up_ket(s: Nat, p: Nat, x: Real, y: Real, c: Nat) -> Real:
    return up_times(up_mixing(s, p, 0), up_mixing(s, p, 1), x, y, c)

def up_bra(s: Nat, p: Nat, x: Real, y: Real, c: Nat) -> Real:
    return up_times(up_mixing(s, p, 0), -up_mixing(s, p, 1), x, y, c)

# The real part of the density matrix of one electron, in terms of the products.
@table(up_products(), up_products())
def up_density(p: Nat, q: Nat) -> Real:
    def ket(s: Nat, t: Nat, c: Nat) -> Real:
        return up_ket(t, q, up_one(up_bonds(), s, t, 0), up_one(up_bonds(), s, t, 1), c)
    return sum(up_bra(s, p, ket(s, t, 0), ket(s, t, 1), 0)
               for s in range(up_levels()) for t in range(up_levels()))

# The matrix element of the kinetic energy.
def up_motion(p: Nat, q: Nat) -> Real:
    return sum(prod(up_stiffness(up_kind(j), up_band(p, j), up_band(q, j)) if j == axis
                    else up_factor(j, p, q, 0) for j in range(3)) for axis in range(3)) / 2

up_kinetic = sum(up_density(p, q) * up_motion(p, q)
                 for p in range(up_products()) for q in range(up_products()))

# The electrostatic energy of the mean charge. The index j stands for the harmonic j - up_waves.
def up_waves() -> Nat: ...

up_box = 2 * up_waves() + 1
assert 0 < up_waves()

def up_momentum(k: Nat, j: Nat) -> Real:
    return pi / up_half_step(k) * (real(j) - up_waves())

# The Fourier transform of a product of two splines, as a sum over its kinks.
@table(up_kinds(), up_bands(), up_bands(), up_box, 2)
def up_harmonic(k: Nat, a: Nat, b: Nat, j: Nat, c: Nat) -> Real:
    q = up_momentum(k, j)
    def wave(m: Nat, x: Real) -> Real:
        return cos(q * x + c * (pi / 2) - m * (pi / 2)) / q**m
    return (up_overlap(k, a, b, 0) if c == 0 else 0) if j == up_waves() else sum(
        up_jump(k, up_reach(), a, b, m, i) * wave(m + 2, up_step(k) * i)
        for i in range(up_nodes()) for m in range(2))

# The transform of the density p q, at the wave vector with the indices x, y and z.
def up_form(p: Nat, q: Nat, x: Nat, y: Nat, z: Nat, c: Nat) -> Real:
    def F(axis: Nat, j: Nat, e: Nat) -> Real:
        return up_harmonic(up_kind(axis), up_band(p, axis), up_band(q, axis), j, e)
    def plane(e: Nat) -> Real:
        return up_times(F(0, x, 0), F(0, x, 1), F(1, y, 0), F(1, y, 1), e)
    return up_times(plane(0), plane(1), F(2, z, 0), F(2, z, 1), c)

# One term of the sum over the reciprocal lattice.
def up_peak(x: Nat, y: Nat, z: Nat) -> Real:
    def charge(c: Nat) -> Real:
        return sum(up_density(p, q) * up_form(p, q, x, y, z, c)
                   for p in range(up_products()) for q in range(up_products()))
    square = (up_momentum(up_kind(0), x)**2 + up_momentum(up_kind(1), y)**2
              + up_momentum(up_kind(2), z)**2)
    return 0 if square == 0 else 4 * pi / square * (charge(0)**2 + charge(1)**2)

# The sums of the squared harmonics inside the box, and a bound on those outside it.
def up_inside(k: Nat, a: Nat, b: Nat) -> Real:
    return sum(up_harmonic(k, a, b, j, 0)**2 + up_harmonic(k, a, b, j, 1)**2 for j in range(up_box))

def up_last(k: Nat) -> Real:
    return pi / up_half_step(k) * up_waves()

def up_roughness(k: Nat, a: Nat, b: Nat) -> Real:
    return sum(abs(up_jump(k, up_reach(), a, b, m, i)) / up_last(k)**(m + 2)
               for i in range(up_nodes()) for m in range(2))

def up_outside(p: Nat, q: Nat) -> Real:
    def inside(axis: Nat) -> Real:
        return up_inside(up_kind(axis), up_band(p, axis), up_band(q, axis))
    def rest(axis: Nat) -> Real:
        return 4 * up_waves() * up_roughness(up_kind(axis), up_band(p, axis), up_band(q, axis))**2
    return prod(inside(j) + rest(j) for j in range(3)) - prod(inside(j) for j in range(3))

# The reciprocal lattice is face-centred, so the three harmonics have an even sum.
up_peaks = sum(up_peak(x, y, z) if (x + y + z) % 2 == up_waves() % 2 else 0
               for x in range(up_box) for y in range(up_box) for z in range(up_box))
# Outside the box we bound the potential by a constant, and the squared charge by Cauchy's
# inequality.
up_tail = sum(4 * pi / up_last(up_kind(axis))**2 for axis in range(3)) * sum(
    abs(up_density(p, q)) for p in range(up_products()) for q in range(up_products())) * sum(
    abs(up_density(p, q)) * up_outside(p, q)
    for p in range(up_products()) for q in range(up_products()))

# The interaction of the densities p q and P Q, for the origin and the site r.
def up_element(above: Nat, exchange: Nat, r: Nat, p: Nat, q: Nat, P: Nat, Q: Nat) -> Real:
    def line(axis: Nat, t: Nat) -> Real:
        return up_line(exchange, up_kind(axis), up_site(r, axis),
                       up_band(p, axis), up_band(q, axis), up_band(P, axis), up_band(Q, axis), t)
    return sum(up_weight(above, t) * (line(0, t) * line(1, t) * line(2, t))
               for t in range(up_terms))

# At most the repulsion of their mean charges ...
def up_direct(r: Nat) -> Real:
    n = up_products()
    return sum(up_density(p, q) * up_density(P, Q) * up_element(0, 0, r, p, q, P, Q)
               for p in range(n) for q in range(n) for P in range(n) for Q in range(n))

# ... and at least that of their electrons. The indices change from products to levels one by one.
def up_pair(r: Nat) -> Real:
    n = up_products()
    d = up_levels()
    @table(n, n, n, n)
    def v0(p: Nat, P: Nat, q: Nat, Q: Nat) -> Real:
        return up_element(1, 0, r, p, q, P, Q) - (
            0 if up_ferromagnet() == 0 and (up_site(r, 2) + up_reach()) % 2 == 1
            else up_element(1, 1, r, p, Q, q, P))
    @table(d, n, n, n, 2)
    def v1(T: Nat, p: Nat, P: Nat, q: Nat, c: Nat) -> Real:
        return sum(up_ket(T, Q, v0(p, P, q, Q), 0, c) for Q in range(n))
    @table(d, d, n, n, 2)
    def v2(t: Nat, T: Nat, p: Nat, P: Nat, c: Nat) -> Real:
        return sum(up_ket(t, q, v1(T, p, P, q, 0), v1(T, p, P, q, 1), c) for q in range(n))
    @table(d, d, d, n, 2)
    def v3(S: Nat, t: Nat, T: Nat, p: Nat, c: Nat) -> Real:
        return sum(up_bra(S, P, v2(t, T, p, P, 0), v2(t, T, p, P, 1), c) for P in range(n))
    def v4(s: Nat, S: Nat, t: Nat, T: Nat, c: Nat) -> Real:
        return sum(up_bra(s, p, v3(S, t, T, p, 0), v3(S, t, T, p, 1), c) for p in range(n))
    return sum(up_two(r, s, S, t, T, v4(s, S, t, T, 0), v4(s, S, t, T, 1))
               for s in range(d) for S in range(d) for t in range(d) for T in range(d))

# Opposite sites contribute equally, so only the later one is computed.
@table(up_sites())
def up_excess(r: Nat) -> Real:
    return 0 if r < up_minus(0, r) else (0 if r == 0 else up_pair(r)) - up_direct(r)

up_hole = sum(up_excess(max(r, up_minus(0, r))) for r in range(up_sites()))

assert 0 < up_ferromagnet() or spin_fraction == 1 / 2
assert show(up_kinetic + ((up_peaks + up_tail) / cell_volume + up_hole) / 2) < upper_bound
```

The certificate's arrays, by value or by size: up_kinds = 1; up_kind = [0, 0, 0]; up_strain = [-0.462098120373297]; up_ferromagnet = 0; up_cuts = [47]; up_bands = 3; up_nodes = 962; up_sample: 1 × 3 × 962; up_waves = 12; up_gaussians = 80; up_start = -16.041868455235665; up_spacing = 0.5673133524264597; up_reach = 6; up_sites = 339; up_bonds = 58; up_site: 339 × 3; up_levels = 14; up_initial: 14; up_phase: 59 × 14 × 14; up_products = 17; up_band: 17 × 3; up_axis: 14 × 17 × 2.

The calls to `show` printed:

```text
[-0.1635715519876661744052031 +/- 4.83e-26]
[-0.05060410028337288748448840 +/- 8.23e-17]
```

## Proof

Comments that start with `-->` or `/->` are Lean's own output: what is new in the first goal and its hypotheses before the next tactic, apart from very long entries. In them, … is a subterm that hasn't changed since that goal or hypothesis was last shown.

```lean
-- Left out here: 171 repetitive declarations (volume_real_ball_space, integral_comp_norm_space, integral_ball_comp_norm, …, tendsto_spinFraction).
section Jellium.Upper.Crystal.Charges
open MeasureTheory Finset Real Jellium.Math
open scoped Shortcuts ComplexConjugate
namespace Jellium.Crystal
variable {X Y ι ι' : Type*} [MeasureSpace X] [MeasureSpace Y]

/-- `f` is integrable, and its integral is `a`. -/
structure HasComplexIntegral (f : X → ℂ) (a : ℂ) : Prop where
  integrable : Integrable f
  eq : ∫ x, f x = a

/-- A bounded measurable function with compact support. -/
structure IsCharge [TopologicalSpace X] (f : X → ℂ) : Prop where
  measurable : Measurable f
  bounded : ∃ C, ∀ x, ‖f x‖ ≤ C
  hasCompactSupport : HasCompactSupport f

/-- A pair potential is an even, locally integrable function of the separation. -/
structure IsPotential (v : Space → ℝ) : Prop where
  locallyIntegrable : LocallyIntegrable v
  even : ∀ x, v (-x) = v x

namespace HasComplexIntegral

variable {f g : X → ℂ} {a b : ℂ}

theorem sum {s : Finset ι} {f : ι → X → ℂ} {a : ι → ℂ}
    (h : ∀ i ∈ s, HasComplexIntegral (f i) (a i)) :
    HasComplexIntegral (fun x => ∑ i ∈ s, f i x) (∑ i ∈ s, a i) :=
  ⟨integrable_finsetSum _ (h · · |>.1),
    (integral_finsetSum _ (h · · |>.1)).trans (sum_congr rfl (h · · |>.2))⟩

theorem pi [Fintype ι] [SigmaFinite (volume : Measure X)] {f : ι → X → ℂ}
    (h : ∀ i, Integrable (f i)) :
    HasComplexIntegral (fun x : ι → X => ∏ i, f i (x i)) (∏ i, ∫ x, f i x) :=
  ⟨.fintype_prod h, integral_fintype_prod_volume_eq_prod f⟩

variable (hf : HasComplexIntegral f a)
include hf

theorem congr (h : ∀ x, g x = f x) : HasComplexIntegral g a := funext h ▸ hf

theorem add (hg : HasComplexIntegral g b) : HasComplexIntegral (fun x => f x + g x) (a + b) :=
  ⟨hf.1.add hg.1, by rw [integral_add hf.1 hg.1, hf.2, hg.2]⟩

theorem sub (hg : HasComplexIntegral g b) : HasComplexIntegral (fun x => f x - g x) (a - b) :=
  ⟨hf.1.sub hg.1, by rw [integral_sub hf.1 hg.1, hf.2, hg.2]⟩

theorem const_mul (c : ℂ) : HasComplexIntegral (fun x => c * f x) (c * a) :=
  ⟨hf.1.const_mul c, by rw [integral_const_mul, hf.2]⟩

theorem re : ∫ x, (f x).re = a.re := hf.2 ▸ integral_re hf.1

theorem comp {T : Y → X} (h : MeasurePreserving T) : HasComplexIntegral (fun y => f (T y)) a :=
  ⟨h.integrable_comp_of_integrable hf.1, by
    --> ⊢ ∫ (x : Y), f (T x) = a
    rw [← hf.2, ← h.map_eq, integral_map h.aemeasurable (h.map_eq ▸ hf.1.1)]⟩

theorem tensor [SFinite (volume : Measure X)] [SFinite (volume : Measure Y)] {g : Y → ℂ}
    (hg : HasComplexIntegral g b) : HasComplexIntegral (fun p : X × Y => f p.1 * g p.2) (a * b) :=
  ⟨hf.1.mul_prod hg.1, hf.2 ▸ hg.2 ▸ integral_prod_mul f g⟩

end HasComplexIntegral

namespace IsCharge

variable [MetricSpace X] [MetricSpace Y] {f g : X → ℂ}

theorem of_continuous [OpensMeasurableSpace X] (hf : Continuous f) (h : HasCompactSupport f) :
    IsCharge f :=
  ⟨hf.measurable, hf.bounded_above_of_compact_support h, h⟩

theorem indicator [OpensMeasurableSpace X] {K : Set X} (hK : IsCompact K) (c : ℂ) :
    IsCharge (K.indicator fun _ => c) :=
  ⟨measurable_const.indicator hK.measurableSet, ⟨‖c‖, norm_indicator_le_norm_self _⟩,
    .intro hK fun _ h => Set.indicator_of_notMem h _⟩

theorem add (hf : IsCharge f) (hg : IsCharge g) : IsCharge fun x => f x + g x :=
  ⟨hf.1.add hg.1, ⟨_, fun x => norm_add_le_of_le (hf.2.choose_spec x) (hg.2.choose_spec x)⟩,
    hf.3.add hg.3⟩

theorem sum {s : Finset ι} {f : ι → X → ℂ} (h : ∀ i, IsCharge (f i)) :
    IsCharge fun x => ∑ i ∈ s, f i x :=
  sum_fn s f ▸ sum_induction f IsCharge (fun _ _ => add) ⟨measurable_const, ⟨0, by simp⟩, .zero⟩
    fun i _ => h i

variable (hf : IsCharge f)
include hf

theorem const_mul (c : ℂ) : IsCharge fun x => c * f x :=
  ⟨hf.1.const_mul c, ⟨_, fun x => norm_mul_le_of_le le_rfl (hf.2.choose_spec x)⟩, hf.3.mul_left⟩

theorem sub (hg : IsCharge g) : IsCharge fun x => f x - g x := by
  simpa [sub_eq_add_neg] using hf.add (hg.const_mul (-1))

theorem mul (hg : IsCharge g) : IsCharge fun x => f x * g x :=
  ⟨hf.1.mul hg.1, ⟨_, fun x => norm_mul_le_of_le (hf.2.choose_spec x) (hg.2.choose_spec x)⟩,
    hg.3.mul_left⟩

theorem conjugate : IsCharge fun x => conj (f x) :=
  ⟨Complex.continuous_conj.measurable.comp hf.1, by simpa using hf.2, hf.3.comp_left (map_zero _)⟩

theorem tensor {g : Y → ℂ} (hg : IsCharge g) : IsCharge fun p : X × Y => f p.1 * g p.2 :=
  ⟨(hf.1.comp measurable_fst).mul (hg.1.comp measurable_snd),
    ⟨_, fun _ => norm_mul_le_of_le (hf.2.choose_spec _) (hg.2.choose_spec _)⟩,
    .of_support_subset_isCompact (hf.3.prod hg.3) fun _ h =>
      ⟨subset_closure (left_ne_zero_of_mul h), subset_closure (right_ne_zero_of_mul h)⟩⟩

theorem integrable_mul [OpensMeasurableSpace X] {v : X → ℝ} (hv : LocallyIntegrable v) :
    Integrable fun x => v x * f x :=
  (integrableOn_iff_integrable_of_support_subset fun _ h =>
      subset_tsupport f (right_ne_zero_of_mul h)).1 <|
    (Integrable.ofReal (hv.integrableOn_isCompact hf.3)).mul_bdd hf.1.aestronglyMeasurable
      (.of_forall hf.2.choose_spec)

theorem integrable [OpensMeasurableSpace X] [IsLocallyFiniteMeasure (volume : Measure X)] :
    Integrable f := by
  simpa using hf.integrable_mul (locallyIntegrable_const 1)

end IsCharge

variable {f g : Space → ℂ} {v : Space → ℝ}

theorem IsCharge.comp_sub (hf : IsCharge f) (R : Space) : IsCharge fun x => f (x - R) :=
  ⟨hf.1.comp (measurable_sub_const R), ⟨_, fun _ => hf.2.choose_spec _⟩,
    hf.3.comp_homeomorph (.subRight R)⟩

/-! ### Interactions -/

/-- The interaction of two charges through the pair potential `v`. -/
noncomputable def interaction (v : Space → ℝ) (f g : Space → ℂ) : ℂ :=
  ∫ p : Space × Space, v (p.1 - p.2) * (f p.1 * g p.2)

theorem isPotential_inv : IsPotential (‖·‖⁻¹) :=
  ⟨by simpa using locallyIntegrable_one_div_norm, by simp⟩

theorem IsPotential.sum {v : ι → Space → ℝ} (h : ∀ i, IsPotential (v i)) (s : Finset ι)
    (c : ι → ℝ) : IsPotential fun x => ∑ i ∈ s, c i * v i x :=
  ⟨locallyIntegrable_finsetSum _ fun i _ => (h i).1.smul (c i), by simp [(h _).even]⟩

theorem IsPotential.sub_comm (hv : IsPotential v) (x y : Space) : v (x - y) = v (y - x) := by
  rw [← neg_sub, hv.even]

/-- The singularity stays integrable when the potential is a function of both positions. -/
theorem IsPotential.pair (hv : IsPotential v) :
    LocallyIntegrable fun p : Space × Space => v (p.1 - p.2) := by
  refine locallyIntegrable_iff.2 fun K hK => ?_
  --> K : Set (Space × Space);  hK : IsCompact K  ⊢ IntegrableOn (fun p => v (p.1 - p.2)) K volume
  have h₁ := hK.image continuous_sub
  --> h₁ : IsCompact ((fun p => p.1 - p.2) '' K)
  have h₂ := hK.image continuous_snd
  --> h₂ : IsCompact (Prod.snd '' K)
  have := Fact.mk (h₂.measure_lt_top (μ := volume))
  --> this : Fact (volume (Prod.snd '' K) < ⊤)
  have h := (hv.1.integrableOn_isCompact h₁).comp_fst (volume.restrict (Prod.snd '' K))
  --> h : Integrable (fun x => v x.1) ((volume.restrict ((fun p => p.1 - p.2) '' K)).prod (volume.restrict (Prod.snd '' K)))
  rw [Measure.prod_restrict] at h
  --> h : Integrable (fun x => v x.1) ((volume.prod volume).restrict (((fun p => p.1 - p.2) '' K) ×ˢ (Prod.snd '' K)))
  exact IntegrableOn.mono_set (((measurePreserving_sub_prod volume volume).restrict_preimage
      (h₁.prod h₂).measurableSet).integrable_comp_of_integrable h)
    fun p hp => ⟨⟨p, hp, rfl⟩, p, hp, rfl⟩

theorem IsPotential.hasComplexIntegral (hv : IsPotential v) (hf : IsCharge f) (hg : IsCharge g) :
    HasComplexIntegral (fun p : Space × Space => v (p.1 - p.2) * (f p.1 * g p.2))
      (interaction v f g) :=
  ⟨(hf.tensor hg).integrable_mul hv.pair, rfl⟩

theorem IsPotential.interaction_eq (hv : IsPotential v) (hf : IsCharge f) (hg : IsCharge g) :
    interaction v f g = ∫ x, f x * ∫ y, g y * v (x - y) :=
  (integral_prod _ (hv.hasComplexIntegral hf hg).1).trans <| by
    --> ⊢ ∫ (x : Space) (y : Space), ↑(v ((x, y).1 - (x, y).2)) * (f (x, y).1 * g (x, y).2) = ∫ (x : Space), f x * ∫ (y : Space), g y * ↑(v (x - y))
    simp only [mul_rotate' (v _ : ℂ), integral_const_mul]

theorem IsPotential.interaction_comm (hv : IsPotential v) (f g : Space → ℂ) :
    interaction v f g = interaction v g f :=
  (integral_prod_swap _).symm.trans <| integral_congr_ae <|
    .of_forall fun p => by simp [hv.sub_comm p.2, mul_comm]

theorem interaction_translate (R : Space) :
    interaction v (fun x => f (x - R)) (fun x => g (x - R)) = interaction v f g := by
  refine .trans ?_ (integral_sub_right_eq_self (μ := volume.prod volume) _ (R, R))
  --> ⊢ … = ∫ (x : Space × Space), ↑(v ((x - (R, R)).1 - (x - (R, R)).2)) * (f (x - (R, R)).1 * g (x - (R, R)).2) ∂volume.prod volume
  simp [interaction, Measure.volume_eq_prod]

/-- The interaction is bilinear. -/
theorem IsPotential.interaction_sum (hv : IsPotential v) {f : ι → Space → ℂ} {g : ι' → Space → ℂ}
    (hf : ∀ i, IsCharge (f i)) (hg : ∀ j, IsCharge (g j)) (s : Finset ι) (t : Finset ι') (a : ι → ℂ)
    (b : ι' → ℂ) :
    interaction v (fun x => ∑ i ∈ s, a i * f i x) (fun x => ∑ j ∈ t, b j * g j x) =
      ∑ i ∈ s, ∑ j ∈ t, a i * b j * interaction v (f i) (g j) := by
  refine (HasComplexIntegral.congr
    (.sum fun i _ => .sum fun j _ => (hv.hasComplexIntegral (hf i) (hg j)).const_mul _)
    fun p => ?_).eq
  --> p : Space × Space
  --> ⊢ ↑(v (p.1 - p.2)) * ((fun x => ∑ i ∈ s, a i * f i x) p.1 * (fun x => ∑ j ∈ t, b j * g j x) p.2) = ∑ i ∈ s, ∑ i_1 ∈ t, a i * b i_1 * (↑(v (p.1 - p.2)) * (f i p.1 * g i_1 p.2))
  rw [sum_mul_sum]
  --> ⊢ ↑(v (p.1 - p.2)) * ∑ i ∈ s, ∑ j ∈ t, a i * f i p.1 * (b j * g j p.2) = …
  simp only [mul_sum]
  --> ⊢ ∑ x ∈ s, ∑ i ∈ t, ↑(v (p.1 - p.2)) * (a x * f x p.1 * (b i * g i p.2)) = …
  exact sum_congr rfl fun _ _ => sum_congr rfl fun _ _ => by ring

/-! ### Momentum space -/

/-- A double integral, in terms of the separation of its two points. -/
theorem HasComplexIntegral.separation {K : Space → ℂ} {a : ℂ}
    (h : HasComplexIntegral (fun p : Space × Space => K (p.1 - p.2) * (f p.1 * g p.2)) a) :
    HasComplexIntegral (fun r => K r * ∫ y, f (r + y) * g y) a := by
  have h := h.comp (measurePreserving_add_prod volume volume)
  --> h : HasComplexIntegral (fun y => K ((y.1 + y.2, y.2).1 - (y.1 + y.2, y.2).2) * (f (y.1 + y.2, y.2).1 * g (y.1 + y.2, y.2).2)) a
  simp only [add_sub_cancel_right, ← integral_const_mul] at h ⊢
  --> h : HasComplexIntegral (fun y => K y.1 * (f (y.1 + y.2) * g y.2)) a
  --> ⊢ HasComplexIntegral (fun r => ∫ (a : Space), K r * (f (r + a) * g a)) a
  exact ⟨h.1.integral_prod_left, (integral_prod _ h.1).symm.trans h.2⟩

/-- The Coulomb energy of a charge in momentum space. -/
theorem IsCharge.interaction_conj (hf : IsCharge f) :
    Integrable (fun q => coulombHat q * ‖hat f q‖ ^ 2) ∧
    ∫ q, coulombHat q * ‖hat f q‖ ^ 2 =
      (2 * π) ^ 3 * (interaction (‖·‖⁻¹) f fun x => conj (f x)).re := by
  obtain ⟨C, hC⟩ := hf.bounded
  --> C : ℝ;  hC : ∀ (x : Space), ‖f x‖ ≤ C
  have wave {g : Space → ℂ} (hg : IsCharge g) (q) :
      HasComplexIntegral (fun x => fourierWave q x * g x) (hat g q) :=
    ⟨integrable_fourierWave_mul hg.integrable, rfl⟩
  -- The energy is the integral of the charge's autocorrelation against `1 / r`, and the transform
  -- of that is `‖hat f q‖ ^ 2`.
  have h (q) := (((wave hf q).tensor (wave hf.conjugate (-q))).congr fun p => by
    --> q : Space;  p : Space × Space
    --> ⊢ fourierWave q (p.1 - p.2) * (f p.1 * (starRingEnd ℂ) (f p.2)) = fourierWave q p.1 * f p.1 * (fourierWave (-q) p.2 * (starRingEnd ℂ) (f p.2))
    rw [sub_eq_add_neg, fourierWave_add, fourierWave_neg, mul_mul_mul_comm]).separation
    (K := fourierWave q) (f := f) (g := fun x => conj (f x))
  --> h : ∀ (q : Space), HasComplexIntegral (fun r => fourierWave q r * ∫ (y : Space), f (r + y) * (starRingEnd ℂ) (f y)) (hat f q * hat (fun x => (starRingEnd ℂ) (f x)) (-q))
  obtain ⟨-, hi, he⟩ := integral_coulombHat_mul_hat (f := fun r => ∫ y, f (r + y) * conj (f y))
    (by simpa [fourierWave] using (h 0).1) fun r =>
      norm_integral_le_of_norm_le (hf.conjugate.integrable.norm.const_mul C)
        (.of_forall fun y => norm_mul_le_of_le (hC _) le_rfl)
  --> hi : Integrable (fun q => ↑(coulombHat q) * hat (fun r => ∫ (y : Space), f (r + y) * (starRingEnd ℂ) (f y)) q) volume
  --> he : ∫ (q : Space), ↑(coulombHat q) * hat (fun r => ∫ (y : Space), f (r + y) * (starRingEnd ℂ) (f y)) q = ↑((2 * π) ^ 3) * ∫ (r : Space), (∫ (y : Space), f (r + y) * (starRingEnd ℂ) (f y)) / ↑‖r‖
  have hv := ((isPotential_inv.hasComplexIntegral hf hf.conjugate).separation
    (K := fun r => (‖r‖⁻¹ : ℝ)) (g := fun x => conj (f x))).eq
  --> hv : ∫ (x : Space), ↑‖x‖⁻¹ * ∫ (y : Space), f (x + y) * (starRingEnd ℂ) (f y) = interaction (fun x => ‖x‖⁻¹) f fun x => (starRingEnd ℂ) (f x)
  have hA (q) : hat (fun r => ∫ y, f (r + y) * conj (f y)) q = (‖hat f q‖ ^ 2 : ℝ) := by
    rw [hat, (h q).eq, ← conj_hat, Complex.mul_conj', Complex.ofReal_pow]
  simp only [hA, div_eq_inv_mul, ← Complex.ofReal_inv, hv, ← Complex.ofReal_mul] at hi he
  --> hi : Integrable (fun q => ↑(coulombHat q * ‖hat f q‖ ^ 2)) volume
  --> he : ∫ (q : Space), ↑(coulombHat q * ‖hat f q‖ ^ 2) = ↑((2 * π) ^ 3) * interaction (fun x => ‖x‖⁻¹) f fun x => (starRingEnd ℂ) (f x)
  exact ⟨hi.re, (HasComplexIntegral.re ⟨hi, he⟩).trans (Complex.re_ofReal_mul ..)⟩

/-- The Coulomb energy of a charge is nonnegative. -/
theorem IsCharge.interaction_conj_nonneg (hf : IsCharge f) :
    0 ≤ (interaction (‖·‖⁻¹) f fun x => conj (f x)).re :=
  nonneg_of_mul_nonneg_right (hf.interaction_conj.2 ▸
      integral_nonneg fun q => mul_nonneg (coulombHat_nonneg q) (sq_nonneg _))
    (show 0 < (2 * π) ^ 3 by positivity)

/-- Plancherel's theorem bounds the part of a Coulomb energy from the wave numbers above `1 / ε`. -/
theorem IsCharge.integral_coulombHat_le (hf : IsCharge f) {ε : ℝ} (hε : 0 < ε) {p : Space → ℝ}
    (hp : Continuous p) (h : ∀ q, coulombHat q * ‖hat f q‖ ^ 2 ≤ p q) :
    ∫ q, coulombHat q * ‖hat f q‖ ^ 2 ≤
      (∫ q in Metric.closedBall 0 ε⁻¹, p q) + 4 * π * ε ^ 2 * ((2 * π) ^ 3 * ∫ x, ‖f x‖ ^ 2) := by
  have hK := isCompact_closedBall (0 : Space) ε⁻¹
  --> hK : IsCompact (Metric.closedBall 0 ε⁻¹)
  have L2 := memLp_two_of_bounded hf.integrable hf.bounded.choose_spec
  --> L2 : MemLp f 2 volume
  have hi := (memLp_hat hf.integrable L2).norm.integrable_sq.const_mul (4 * π * ε ^ 2)
  --> hi : Integrable (fun x => 4 * π * ε ^ 2 * ‖hat f x‖ ^ 2) volume
  have plancherel := integral_conj_hat_mul hf.integrable L2 hf.integrable L2
  --> plancherel : ∫ (k : Space), (starRingEnd ℂ) (hat f k) * hat f k = (2 * π) ^ 3 • ∫ (x : Space), (starRingEnd ℂ) (f x) * f x
  simp only [Complex.conj_mul', Complex.real_smul, ← Complex.ofReal_pow, integral_complex_ofReal,
    ← Complex.ofReal_mul, Complex.ofReal_inj] at plancherel
  --> plancherel : ∫ (x : Space), ‖hat f x‖ ^ 2 = (2 * π) ^ 3 * ∫ (x : Space), ‖f x‖ ^ 2
  rw [← integral_add_compl hK.measurableSet hf.interaction_conj.1, ← plancherel,
    ← integral_const_mul]
  --> ⊢ ∫ (x : Space) in Metric.closedBall 0 ε⁻¹, coulombHat x * ‖hat f x‖ ^ 2 ∂volume + ∫ (x : Space) in (Metric.closedBall 0 ε⁻¹)ᶜ, coulombHat x * ‖hat f x‖ ^ 2 ∂volume ≤ … + ∫ (a : Space), 4 * π * ε ^ 2 * ‖hat f a‖ ^ 2
  have energy (s) := hf.interaction_conj.1.restrict (s := s)
  --> energy : ∀ (s : Set Space), Integrable (fun q => coulombHat q * ‖hat f q‖ ^ 2) (volume.restrict s)
  refine add_le_add (integral_mono (energy _) (hp.continuousOn.integrableOn_compact hK) h) <|
    (setIntegral_mono_on (energy _) hi.restrict hK.measurableSet.compl fun q hq => ?_).trans
      (setIntegral_le_integral hi (.of_forall fun _ => by positivity))
  --> q : Space;  hq : q ∈ (Metric.closedBall 0 ε⁻¹)ᶜ
  --> ⊢ coulombHat q * ‖hat f q‖ ^ 2 ≤ 4 * π * ε ^ 2 * ‖hat f q‖ ^ 2
  grw [coulombHat, ← show ε⁻¹ < ‖q‖ by simpa using hq]
  --> ⊢ 4 * π / ε⁻¹ ^ 2 * ‖hat f q‖ ^ 2 ≤ 4 * π * ε ^ 2 * ‖hat f q‖ ^ 2
  simp

-- Left out here: 95 repetitive declarations (dualEdge, latticeVector, latticeIndex, …, setIntegral_comp_add).
end Jellium.Crystal
end Jellium.Upper.Crystal.Charges
section Jellium.Upper.Crystal.Bragg
open MeasureTheory Finset Function Filter Topology Real Jellium.Math
open scoped Shortcuts ComplexConjugate RealInnerProductSpace Pointwise
namespace Jellium.Crystal

/-- The upper limit of `u n / n ^ 3` is at most `L`. -/
def BulkLE (u : ℕ → ℝ) (L : ℝ) : Prop := ∀ M > L, ∀ᶠ n in atTop, u n / n ^ 3 < M

namespace BulkLE

variable {u v : ℕ → ℝ} {L M c : ℝ}

theorem of_tendsto (h : Tendsto (fun n => u n / n ^ 3) atTop (𝓝 L)) : BulkLE u L :=
  (tendsto_order.1 h).2

theorem cube (L : ℝ) : BulkLE (fun n => L * n ^ 3) L :=
  fun M h => (eventually_ne_atTop 0).mono fun n hn => by simpa [hn]

/-- We may lose an arbitrarily small amount per site. -/
theorem of_forall {L : ℝ → ℝ} (hL : Continuous L) (h₀ : L 0 = M) (h : ∀ ε > 0, BulkLE u (L ε)) :
    BulkLE u M := fun M' hM =>
  have ⟨ε, hε, h'⟩ := ((hL.tendsto' 0 M h₀).eventually_lt_const hM).exists_gt
  h ε hε M' h'

theorem mono (hv : BulkLE v L) (h : ∀ n, u n ≤ v n) (hM : L ≤ M) : BulkLE u M := fun M' hM' =>
  (hv M' (hM.trans_lt hM')).mono fun n hn => by grw [h, hn]

theorem add (hu : BulkLE u L) (hv : BulkLE v M) : BulkLE (fun n => u n + v n) (L + M) := by
  intro M' h
  --> M' : ℝ;  h : M' > L + M  ⊢ ∀ᶠ (n : ℕ) in atTop, (fun n => u n + v n) n / ↑n ^ 3 < M'
  filter_upwards [hu ((M' + L - M) / 2) (by linarith), hv ((M' - L + M) / 2) (by linarith)]
    with n h h'
  --> n : ℕ;  h : u n / ↑n ^ 3 < (M' + L - M) / 2;  h' : v n / ↑n ^ 3 < (M' - L + M) / 2
  --> ⊢ (u n + v n) / ↑n ^ 3 < M'
  linear_combination h + h'

theorem const_mul (hu : BulkLE u L) (hc : 0 < c) : BulkLE (fun n => c * u n) (c * L) := fun M h =>
  (hu (M / c) ((lt_div_iff₀' hc).2 h)).mono fun n hn => by rwa [mul_div_assoc, ← lt_div_iff₀' hc]

end BulkLE

/-! ### Lattices and their zones -/

/-- The indices of a site. -/
abbrev Site := Fin 3 → ℤ

variable (a : Fin 3 → Space)

/-- The position of a site in the lattice with the basis `a`. -/
noncomputable def position : Site →+ Space := latticeVector a (1 : ℕ)

/-- `q` belongs to the reciprocal lattice. -/
def IsReciprocal (q : Space) : Prop := ∀ k, ∃ j : ℤ, j * (2 * π) = ⟪q, a k⟫

/-- The Fourier transform of the occupations `θ` of the sites `U`. -/
noncomputable def structureFactor (U : Finset Site) (θ : Site → ℝ) (q : Space) : ℂ :=
  ∑ m ∈ U, θ m * fourierWave q (position a m)

/-- The number of occupied pairs of sites with the separation `R`. -/
def pairCount (U : Finset Site) (θ : Site → ℝ) (R : Site) : ℝ :=
  ∑ m ∈ U, ∑ l ∈ U, if l - m = R then θ m * θ l else 0

/-- The mean of `p` over any smoothed Brillouin zone is `μ`. -/
def HasZoneMean (p : Space → ℝ) (μ : ℝ) : Prop :=
  Continuous p ∧
  ∀ W, IsTilingWeight ((2 * π) • dualEdge a) 1 W → ∫ q, W q * p q = (2 * π) ^ 3 / cellVolume a * μ

theorem position_apply (m : Site) : position a m = ∑ k, (m k : ℝ) • a k := by
  simp [position, latticeVector_apply]

@[fun_prop]
theorem continuous_structureFactor (U : Finset Site) (θ : Site → ℝ) :
    Continuous (structureFactor a U θ) := by
  unfold structureFactor
  --> ⊢ Continuous fun q => ∑ m ∈ U, ↑(θ m) * fourierWave q ((position a) m)
  fun_prop

theorem cellVolume_reciprocal : cellVolume ((2 * π) • dualEdge a) = (2 * π) ^ 3 / cellVolume a := by
  rw [div_eq_mul_inv, ← cellVolume_dualEdge, ← abs_of_pos (pow_pos two_pi_pos 3), cellVolume,
    cellVolume, ← abs_mul]
  --> ⊢ |(Matrix.of fun i j => (((2 * π) • dualEdge a) i).ofLp j).det| = |(2 * π) ^ 3 * (Matrix.of fun i j => (dualEdge a i).ofLp j).det|
  exact congrArg _ (Matrix.det_smul (.of fun i j => dualEdge a i j) (2 * π))

variable {a} {w p p' : Space → ℝ} {q : Space} {K : Set Space} {μ μ' : ℝ}

theorem re_fourierWave (q x : Space) : (fourierWave q x).re = cos ⟪q, x⟫ := by
  rw [fourierWave, Complex.exp_ofReal_mul_I_re, cos_neg]

theorem IsReciprocal.fourierWave_position (h : IsReciprocal a q) (m : Site) :
    fourierWave q (position a m) = 1 := by
  choose j hj using h
  --> j : Fin 3 → ℤ;  hj : ∀ (k : Fin 3), ↑(j k) * (2 * π) = ⟪q, a k⟫
  refine Complex.exp_eq_one_iff.2 ⟨-∑ k, m k * j k, ?_⟩
  --> ⊢ ↑(-⟪q, (position a) m⟫) * Complex.I = ↑(-∑ k, m k * j k) * (2 * ↑π * Complex.I)
  simp [position_apply, inner_sum, inner_smul_right, ← hj, sum_mul, mul_assoc]

theorem structureFactor_sq_mul (U : Finset Site) (θ : Site → ℝ) (R : Site) :
    ‖structureFactor a U θ q‖ ^ 2 * cos ⟪q, position a R⟫ =
      ∑ m ∈ U, ∑ l ∈ U, θ m * θ l * cos ⟪q, position a (R - (l - m))⟫ := by
  simp only [← re_fourierWave, ← Complex.re_ofReal_mul, ← Complex.re_sum]
  --> ⊢ (↑(‖structureFactor a U θ q‖ ^ 2) * fourierWave q ((position a) R)).re = (∑ i ∈ U, ∑ i_1 ∈ U, ↑(θ i * θ i_1) * fourierWave q ((position a) (R - (i_1 - i)))).re
  rw [Complex.ofReal_pow, ← Complex.mul_conj', structureFactor, map_sum, sum_mul_sum]
  --> ⊢ ((∑ i ∈ U, ∑ j ∈ U, ↑(θ i) * fourierWave q ((position a) i) * (starRingEnd ℂ) (↑(θ j) * fourierWave q ((position a) j))) * fourierWave q ((position a) R)).re = …
  simp only [sum_mul]
  --> ⊢ (∑ x ∈ U, ∑ i ∈ U, ↑(θ x) * fourierWave q ((position a) x) * (starRingEnd ℂ) (↑(θ i) * fourierWave q ((position a) i)) * fourierWave q ((position a) R)).re = …
  congr! 3
  --> a✝¹ : x✝¹ ∈ U;  a✝ : x✝ ∈ U
  --> ⊢ ↑(θ x✝¹) * fourierWave q ((position a) x✝¹) * (starRingEnd ℂ) (↑(θ x✝) * fourierWave q ((position a) x✝)) * fourierWave q ((position a) R) = ↑(θ x✝¹ * θ x✝) * fourierWave q ((position a) (R - (x✝ - x✝¹)))
  simp [sub_eq_add_neg, fourierWave_add, conj_fourierWave]
  --> ⊢ … * (↑(θ x✝) * fourierWave q (-(position a) x✝)) * fourierWave q ((position a) R) = ↑(θ x✝¹) * ↑(θ x✝) * (fourierWave q ((position a) R) * (fourierWave q ((position a) x✝¹) * fourierWave q (-(position a) x✝)))
  ring

theorem tiling_translate (hw : IsTilingWeight a 1 w) (z : Space) :
    IsTilingWeight a 1 fun x => w (x - z) := by
  simpa using (hw.comp_sub 0).comp_sub z

theorem tiling_hasSum (hw : IsTilingWeight a 1 w) (x : Space) :
    HasSum (fun m => w (x - position a m)) 1 := by
  simpa [position] using (hw.comp_sub x).hasSum 0

theorem sum_cover (hw : IsTilingWeight a 1 w) {U : Finset Site} {x : Space}
    (h : ∀ m ∉ U, w (x - position a m) = 0) : ∑ m ∈ U, w (x - position a m) = 1 :=
  (hasSum_sum_of_ne_finset_zero h).unique (tiling_hasSum hw x)

theorem tiling_integrable (hw : IsTilingWeight a 1 w) (hp : Continuous p) :
    Integrable fun x => w x * p x :=
  (hw.continuous.mul hp).integrable_of_hasCompactSupport hw.hasCompactSupport.mul_right

theorem HasZoneMean.sub (h : HasZoneMean a p μ) (h' : HasZoneMean a p' μ') :
    HasZoneMean a (fun q => p q - p' q) (μ - μ') :=
  ⟨h.1.sub h'.1, fun W hW => by
    --> ⊢ ∫ (q : Space), W q * (fun q => p q - p' q) q = (2 * π) ^ 3 / cellVolume a * (μ - μ')
    simp only [mul_sub, h.2 W hW, h'.2 W hW,
      integral_sub (tiling_integrable hW h.1) (tiling_integrable hW h'.1)]⟩

theorem HasZoneMean.const_mul (h : HasZoneMean a p μ) (c : ℝ) :
    HasZoneMean a (fun q => c * p q) (c * μ) :=
  ⟨h.1.const_mul c, fun W hW => by simp only [mul_left_comm _ c, integral_const_mul, h.2 W hW]⟩

theorem HasZoneMean.sum {ι : Type*} (s : Finset ι) {p : ι → Space → ℝ} {μ : ι → ℝ}
    (h : ∀ i, HasZoneMean a (p i) (μ i)) : HasZoneMean a (fun q => ∑ i ∈ s, p i q) (∑ i ∈ s, μ i) :=
  ⟨continuous_finsetSum _ fun i _ => (h i).1, fun W hW => by
    --> ⊢ ∫ (q : Space), W q * (fun q => ∑ i ∈ s, p i q) q = (2 * π) ^ 3 / cellVolume a * ∑ i ∈ s, μ i
    simp only [mul_sum, (h _).2 W hW, integral_finsetSum _ fun i _ => tiling_integrable hW (h i).1]⟩

/-- The integral of `p` against any combination of smoothed zones. -/
theorem HasZoneMean.setIntegral_le (h : HasZoneMean a p μ) (hp : ∀ q, 0 ≤ p q) {ι : Type*}
    (s : Finset ι) {W : ι → Space → ℝ} (hW : ∀ i, IsTilingWeight ((2 * π) • dualEdge a) 1 (W i))
    {c : ι → ℝ} (hc : ∀ i, 0 ≤ c i) :
    ∫ q in K, (∑ i ∈ s, c i * W i q) * p q ≤ (∑ i ∈ s, c i) * ((2 * π) ^ 3 / cellVolume a * μ) := by
  have hi (i) (_ : i ∈ s) := (tiling_integrable (hW i) h.1).const_mul (c i)
  --> hi : ∀ i ∈ s, Integrable (fun x => c i * (W i x * p x)) volume
  simp only [sum_mul, mul_assoc]
  --> ⊢ ∫ (q : Space) in K, ∑ x ∈ s, c x * (W x q * p q) ≤ ∑ i ∈ s, c i * ((2 * π) ^ 3 / cellVolume a * μ)
  refine (setIntegral_le_integral (integrable_finsetSum _ hi) (.of_forall fun q => ?_)).trans ?_
  --> q : Space  ⊢ 0 q ≤ (fun a => ∑ i ∈ s, c i * (W i a * p a)) q
  · exact sum_nonneg fun i _ => mul_nonneg (hc i) (mul_nonneg ((hW i).nonneg q) (hp q))
  --> ⊢ ∫ (x : Space), ∑ i ∈ s, c i * (W i x * p x) ≤ ∑ i ∈ s, c i * ((2 * π) ^ 3 / cellVolume a * μ)
  · simp only [integral_finsetSum _ hi, integral_const_mul, h.2 _ (hW _), le_rfl]

variable (ha : 0 < cellVolume a)
include ha

theorem inner_position (m : Site) (k : Fin 3) : ⟪dualEdge a k, position a m⟫ = m k := by
  rw [position_apply, inner_dualEdge_sum ha]

theorem position_injective : Injective (position a) := fun m l h => funext fun k => by
  --> ⊢ m k = l k
  simpa [inner_position ha] using congrArg (⟪dualEdge a k, ·⟫) h

theorem cellVolume_reciprocal_pos : 0 < cellVolume ((2 * π) • dualEdge a) :=
  cellVolume_reciprocal a ▸ by positivity

/-- Some tiling weight is 1 at a given point. -/
theorem exists_tiling (z : Space) : ∃ w, IsTilingWeight a 1 w ∧ w z = 1 := by
  refine ⟨_,
    tiling_translate (isTilingWeight_window_sq ha one_pos (by simp)) (z - position a 1), ?_⟩
  --> ⊢ window a 1 1 (z - (z - (position a) 1)) ^ 2 = 1
  rw [window_eq_one one_pos fun k => by simp [inner_position ha], one_pow]

/-- Only finitely many translates of a tiling weight meet a compact set. -/
theorem exists_cover (hw : IsTilingWeight a 1 w) (hK : IsCompact K) :
    ∃ U : Finset Site, ∀ x ∈ K, ∀ m ∉ U, w (x - position a m) = 0 := by
  obtain ⟨r, hr⟩ := (hK.isBounded.sub hw.hasCompactSupport.isBounded).exists_norm_le
  --> r : ℝ;  hr : ∀ x ∈ K - tsupport w, ‖x‖ ≤ r
  refine ⟨(finite_norm_latticeVector_le ha one_pos r).toFinset,
    fun x hx m => not_imp_comm.1 fun h => ?_⟩
  --> x : Space;  hx : x ∈ K;  m : Site;  h : ¬w (x - (position a) m) = 0  ⊢ m ∈ ⋯.toFinset
  simpa [position] using hr _ (Set.sub_mem_sub hx (subset_tsupport w h))

/-- A tiling weight has no Bragg peaks. -/
theorem hat_tiling (hw : IsTilingWeight a 1 w) (h : IsReciprocal a q) (hq : q ≠ 0) :
    hat (w ·) q = 0 := by
  -- At a vector of the reciprocal lattice, all tiling weights have the same transform.
  have key {w} (hw : IsTilingWeight a 1 w) : hat (w ·) q = ∫ x in region a 1, fourierWave q x := by
    rw [← hw.integral_smul ha (by fun_prop) fun m x =>
      (fourierWave_add ..).trans (mul_right_eq_self₀.2 (.inl (h.fourierWave_position m)))]
    --> ⊢ hat (fun x => ↑(w x)) q = ∫ (x : Space), w x • fourierWave q x
    simp [hat, mul_comm]
  -- But a shift by half a wavelength reverses its sign.
  have shift := hat_comp_add (w ·) ((π / ‖q‖ ^ 2) • q) q
  --> shift : hat (fun x => ↑(w (x + (π / ‖q‖ ^ 2) • q))) q = fourierWave q (-((π / ‖q‖ ^ 2) • q)) * hat (fun x => ↑(w x)) q
  simp only [← sub_neg_eq_add, key (tiling_translate hw _), ← key hw] at shift
  --> shift : hat (fun x => ↑(w x)) q = fourierWave q (-((π / ‖q‖ ^ 2) • q)) * hat (fun x => ↑(w x)) q
  simpa [fourierWave, inner_smul_right, hq, CharZero.eq_neg_self_iff] using shift

/-- The waves of different sites are orthogonal over the Brillouin zone. -/
theorem hasZoneMean_cos (m : Site) :
    HasZoneMean a (fun q => cos ⟪q, position a m⟫) (if m = 0 then 1 else 0) := by
  refine ⟨by fun_prop, fun W hW => ?_⟩
  --> W : Space → ℝ;  hW : IsTilingWeight ((2 * π) • dualEdge a) 1 W
  --> ⊢ ∫ (q : Space), W q * (fun q => cos ⟪q, (position a) m⟫) q = (2 * π) ^ 3 / cellVolume a * if m = 0 then 1 else 0
  split_ifs with h
  --> h : m = 0
  --> ⊢ ∫ (q : Space), W q * (fun q => cos ⟪q, (position a) m⟫) q = (2 * π) ^ 3 / cellVolume a * 1
  · simp [h, hW.integral_eq (cellVolume_reciprocal_pos ha), cellVolume_reciprocal]
  --> h : ¬m = 0
  --> ⊢ ∫ (q : Space), W q * (fun q => cos ⟪q, (position a) m⟫) q = (2 * π) ^ 3 / cellVolume a * 0
  have zero := hat_tiling (cellVolume_reciprocal_pos ha) hW (q := position a m)
    (fun k => ⟨m k, by
      --> k : Fin 3  ⊢ ↑(m k) * (2 * π) = ⟪(position a) m, ((2 * π) • dualEdge a) k⟫
      rw [real_inner_comm, Pi.smul_apply, real_inner_smul_left, inner_position ha, mul_comm]⟩)
    ((map_ne_zero_iff _ (position_injective ha)).2 h)
  --> zero : hat (fun x => ↑(W x)) ((position a) m) = 0
  simpa [re_fourierWave, real_inner_comm, mul_comm] using
    HasComplexIntegral.re ⟨integrable_fourierWave_mul hW.integrable.ofReal, zero⟩

/-- **Parseval's identity.** -/
theorem hasZoneMean_structureFactor (U : Finset Site) (θ : Site → ℝ) (R : Site) :
    HasZoneMean a
      (fun q => ‖structureFactor a U θ q‖ ^ 2 * cos ⟪q, position a R⟫) (pairCount U θ R) := by
  simpa only [structureFactor_sq_mul, mul_boole, sub_eq_zero, eq_comm (a := R), pairCount] using
    HasZoneMean.sum U fun m => .sum U fun l =>
      (hasZoneMean_cos ha (R - (l - m))).const_mul (θ m * θ l)

/-- Parseval's identity for random occupations. -/
theorem hasZoneMean_integral {X : Type*} [MeasurableSpace X] {ν : Measure X} (U : Finset Site)
    {θ : X → Site → ℝ} (h : ∀ m, MemLp (θ · m) 2 ν) :
    HasZoneMean a (fun q => ∫ x, ‖structureFactor a U (θ x) q‖ ^ 2 ∂ν)
      (∑ m ∈ U, ∫ x, θ x m ^ 2 ∂ν) := by
  convert HasZoneMean.sum U fun m => .sum U fun l =>
    (hasZoneMean_cos ha (0 - (l - m))).const_mul (∫ x, θ x m * θ x l ∂ν) using 2 with q m hm
  --> q : Space
  --> ⊢ … = ∑ i ∈ U, ∑ i_1 ∈ U, (∫ (x : X), θ x i * θ x i_1 ∂ν) * cos ⟪q, (position a) (0 - (i_1 - i))⟫
  · have hi (m l c) : Integrable (fun x => θ x m * θ x l * c) ν :=
      ((h m).integrable_mul (h l)).mul_const c
    simp only [← integral_mul_const, ← integral_finsetSum U fun _ _ => hi _ _ _]
    --> ⊢ … = ∑ x ∈ U, ∫ (a_1 : X), ∑ i ∈ U, θ a_1 x * θ a_1 i * cos ⟪q, (position a) (0 - (i - x))⟫ ∂ν
    rw [← integral_finsetSum U fun _ _ => integrable_finsetSum U fun _ _ => hi _ _ _]
    --> ⊢ … = ∫ (a_1 : X), ∑ i ∈ U, ∑ i_1 ∈ U, θ a_1 i * θ a_1 i_1 * cos ⟪q, (position a) (0 - (i_1 - i))⟫ ∂ν
    simp only [← structureFactor_sq_mul, map_zero, inner_zero_right, cos_zero, mul_one]
  --> m : Site;  hm : m ∈ U
  --> ⊢ ∫ (x : X), θ x m ^ 2 ∂ν = ∑ i ∈ U, (∫ (x : X), θ x m * θ x i ∂ν) * if 0 - (i - m) = 0 then 1 else 0
  · simp [sub_eq_zero, hm, sq]

/-- A compact set is covered by finitely many zones. -/
theorem exists_setIntegral_le (hK : IsCompact K) :
    ∃ C, ∀ p μ, HasZoneMean a p μ → (∀ q, 0 ≤ p q) → ∫ q in K, p q ≤ C * μ := by
  obtain ⟨W, hW, -⟩ := exists_tiling (cellVolume_reciprocal_pos ha) 0
  --> W : Space → ℝ;  hW : IsTilingWeight ((2 * π) • dualEdge a) 1 W
  obtain ⟨U, hU⟩ := exists_cover (cellVolume_reciprocal_pos ha) hW hK
  --> U : Finset Site;  hU : ∀ x ∈ K, ∀ m ∉ U, W (x - (position ((2 * π) • dualEdge a)) m) = 0
  refine ⟨_, fun p μ h hp => (setIntegral_congr_fun hK.measurableSet fun q hq => ?_).trans_le <|
    (h.setIntegral_le hp U (fun m => tiling_translate hW (position ((2 * π) • dualEdge a) m))
      fun _ => zero_le_one).trans (mul_assoc ..).ge⟩
  --> p : Space → ℝ;  μ : ℝ;  h : HasZoneMean a p μ;  hp : ∀ (q : Space), 0 ≤ p q;  q : Space;  hq : q ∈ K
  --> ⊢ p q = (∑ i ∈ U, 1 * W (q - (position ((2 * π) • dualEdge a)) i)) * p q
  simp only [one_mul, sum_cover hW (hU q hq)]

/-! ### The peaks -/

omit ha in
/-- On a compact set, `g` lies below bumps at the zeros of `z`, plus a large multiple of `z`. -/
theorem exists_lt_bumps (hK : IsCompact K) {g z : Space → ℝ} {B : Space → Space → ℝ}
    (hg : Continuous g) (hz : Continuous z) (hB : ∀ G, Continuous (B G)) (z₀ : ∀ q, 0 ≤ z q)
    (B₀ : ∀ G q, 0 ≤ B G q) (h : ∀ G, g G < B G G) :
    ∃ F C, ∀ q ∈ K, g q < ∑ G ∈ F with z G = 0, B G q + C * z q := by
  classical
  refine Prod.exists.1 <| hK.elim_directed_cover
    (fun p : Finset Space × ℝ => {q | g q < ∑ G ∈ p.1 with z G = 0, B G q + p.2 * z q})
    (fun _ => isOpen_lt hg (by fun_prop)) (fun q _ => Set.mem_iUnion.2 ⟨({q}, B q q / z q), ?_⟩)
    (directed_of_isDirected_le fun p p' le q hq => hq.out.trans_le ?_)
  --> q : Space;  x✝ : q ∈ K
  --> ⊢ q ∈ {q_1 | g q_1 < ∑ G ∈ ({q}, B q q / z q).1 with z G = 0, B G q_1 + ({q}, B q q / z q).2 * z q_1}
  · by_cases h₀ : z q = 0 <;> simp [sum_filter, h₀, h]
  --> p p' : Finset Space × ℝ;  le : p ≤ p';  q : Space
  --> hq : q ∈ {q | g q < ∑ G ∈ p.1 with z G = 0, B G q + p.2 * z q}
  --> ⊢ ∑ G ∈ p.1 with z G = 0, B G q + p.2 * z q ≤ ∑ G ∈ p'.1 with z G = 0, B G q + p'.2 * z q
  · gcongr
    --> ⊢ ∀ i ∈ {G ∈ p'.1 | z G = 0}, i ∉ {G ∈ p.1 | z G = 0} → 0 ≤ B i q
    exacts [fun _ _ _ => B₀ .., le.1, z₀ q, le.2]

/-- **Bragg's law.** If almost every site has its neighbour at each separation, then the limit of
the squared structure factor per site is at most a sum of peaks. Here `H` bounds the sum of `g` over
the reciprocal lattice. -/
theorem bulkLE_structureFactor {U : ℕ → Finset Site} {θ : ℕ → Site → ℝ}
    (hθ : ∀ R, Tendsto (fun n => pairCount (U n) (θ n) R / n ^ 3) atTop (𝓝 1)) (hK : IsCompact K)
    {g : Space → ℝ} (hg : Continuous g) (g₀ : ∀ q, 0 ≤ g q) {H : ℝ}
    (hH : ∀ F : Finset Space, (∀ G ∈ F, IsReciprocal a G) → ∑ G ∈ F, g G ≤ H) :
    BulkLE (fun n => ∫ q in K, g q * ‖structureFactor a (U n) (θ n) q‖ ^ 2)
      (H * ((2 * π) ^ 3 / cellVolume a)) := by
  obtain ⟨A, hA⟩ := exists_setIntegral_le ha hK
  --> A : ℝ
  --> hA : ∀ (p : Space → ℝ) (μ : ℝ), HasZoneMean a p μ → (∀ (q : Space), 0 ≤ p q) → ∫ (q : Space) in K, p q ≤ A * μ
  choose W hW peak using exists_tiling (cellVolume_reciprocal_pos ha)
  --> W : Space → Space → ℝ;  hW : ∀ (z : Space), IsTilingWeight ((2 * π) • dualEdge a) 1 (W z)
  --> peak : ∀ (z : Space), W z z = 1
  have cW (G) := (hW G).continuous
  --> cW : ∀ (G : Space), Continuous (W G)
  refine .of_forall (L := fun ε => H * ((2 * π) ^ 3 / cellVolume a) + A * ε) (by fun_prop) (by simp)
    fun ε hε => ?_
  -- Up to `ε`, `g` is below bumps at the reciprocal lattice, plus a multiple of `∑ (1 - cos)`.
  --> ε : ℝ;  hε : ε > 0  ⊢ BulkLE … (H * ((2 * π) ^ 3 / cellVolume a) + A * ε)
  have z₀ (q k) (_ : k ∈ univ) := sub_nonneg.2 (cos_le_one ⟪q, a k⟫)
  --> z₀ : ∀ (q : Space), ∀ k ∈ univ, 0 ≤ 1 - cos ⟪q, a k⟫
  obtain ⟨F, C, hC⟩ := exists_lt_bumps hK (g := (g · - ε)) (by fun_prop) (by fun_prop) (by fun_prop)
    (fun q => sum_nonneg (z₀ q)) (fun G q => mul_nonneg (g₀ G) ((hW G).nonneg q))
    (by simp [peak, hε])
  --> F : Finset Space;  C : ℝ
  --> hC : ∀ q ∈ K, g q - ε < ∑ G ∈ F with ∑ i, (1 - cos ⟪G, a i⟫) = 0, g G * W G q + C * ∑ i, (1 - cos ⟪q, a i⟫)
  set F := {G ∈ F | ∑ k, (1 - cos ⟪G, a k⟫) = 0}
  have hF := hH F fun G hG k => (cos_eq_one_iff _).1
    (sub_eq_zero.1 <| (sum_eq_zero_iff_of_nonneg (z₀ G)).1 (mem_filter.1 hG).2 k (mem_univ k)).symm
  -- Each bump counts the sites. The cosines count only missing neighbours, a surface term.
  --> hF : ∑ G ∈ F, g G ≤ H
  let P (n R) := pairCount (U n) (θ n) R
  refine (BulkLE.of_tendsto
    (u := fun n => (∑ G ∈ F, g G) * ((2 * π) ^ 3 / cellVolume a * P n 0) +
      A * (ε * P n 0 - |C| * ∑ k, (P n (Pi.single k 1) - P n 0))) (by
        --> ⊢ Tendsto (fun n => ((∑ G ∈ F, g G) * ((2 * π) ^ 3 / cellVolume a * P n 0) + A * (ε * P n 0 - |C| * ∑ k, (P n (Pi.single k 1) - P n 0))) / ↑n ^ 3) atTop (𝓝 ?m.590)
        simp only [add_div, sub_div, mul_div_assoc, sum_div]
        --> ⊢ Tendsto (fun n => (∑ G ∈ F, g G) * ((2 * π) ^ 3 / cellVolume a * (P n 0 / ↑n ^ 3)) + A * (ε * (P n 0 / ↑n ^ 3) - |C| * ∑ x, (P n (Pi.single x 1) / ↑n ^ 3 - P n 0 / ↑n ^ 3))) atTop (𝓝 ?m.590)
        exact (((hθ 0).const_mul _).const_mul _).add
          (.const_mul _ (((hθ 0).const_mul _).sub
            (.const_mul _ (tendsto_finsetSum _ fun k _ => (hθ _).sub (hθ 0))))))).mono
    (fun n => ?_) (by grw [hF]; /-> ⊢ H * ((2 * π) ^ 3 / cellVolume a * 1) + A * (ε * 1 - |C| * ∑ c, (1 - 1)) ≤ H * ((2 * π) ^ 3 / cellVolume a) + A * ε -/ simp)
  -- For each `n`, these counts are means over the zone, by Parseval's identity.
  --> n : ℕ
  --> ⊢ … ≤ (∑ G ∈ F, g G) * ((2 * π) ^ 3 / cellVolume a * P n 0) + A * (ε * P n 0 - |C| * ∑ k, (P n (Pi.single k 1) - P n 0))
  have h := hasZoneMean_structureFactor ha (U n) (θ n)
  --> h : ∀ (R : Site), HasZoneMean a (fun q => ‖structureFactor a (U n) (θ n) q‖ ^ 2 * cos ⟪q, (position a) R⟫) (pairCount (U n) (θ n) R)
  have h₀ : HasZoneMean a (‖structureFactor a (U n) (θ n) ·‖ ^ 2) (P n 0) := by simpa using h 0
  have rest : HasZoneMean a
      (fun q => (ε + |C| * ∑ k, (1 - cos ⟪q, a k⟫)) * ‖structureFactor a (U n) (θ n) q‖ ^ 2)
      (ε * P n 0 - |C| * ∑ k, (P n (Pi.single k 1) - P n 0)) := by
    convert (h₀.const_mul ε).sub
      (.const_mul (.sum univ fun k => (h (Pi.single k 1)).sub h₀) |C|) using 2
    --> x✝ : Space
    --> ⊢ (ε + |C| * ∑ k, (1 - cos ⟪x✝, a k⟫)) * ‖structureFactor a (U n) (θ n) x✝‖ ^ 2 = ε * ‖structureFactor a (U n) (θ n) x✝‖ ^ 2 - |C| * ∑ i, (‖structureFactor a (U n) (θ n) x✝‖ ^ 2 * cos ⟪x✝, (position a) (Pi.single i 1)⟫ - ‖structureFactor a (U n) (θ n) x✝‖ ^ 2)
    simp [position_apply, Pi.single_apply, ← mul_sum]
    --> ⊢ (ε + |C| * (3 - ∑ x, cos ⟪x✝, a x⟫)) * … = … - |C| * (… * ∑ x, cos ⟪x✝, a x⟫ - 3 * …)
    ring
  have hi {f : Space → ℝ} (hf : Continuous f) : IntegrableOn f K :=
    hf.continuousOn.integrableOn_compact hK
  grw [← hA _ _ rest fun q => by have := sum_nonneg (z₀ q); /-> q : Space;  this : 0 ≤ ∑ i, (1 - cos ⟪q, a i⟫)  ⊢ 0 ≤ (ε + |C| * ∑ k, (1 - cos ⟪q, a k⟫)) * ‖structureFactor a (U n) (θ n) q‖ ^ 2 -/ positivity,
    ← h₀.setIntegral_le (K := K) (fun _ => sq_nonneg _) F hW g₀,
    ← integral_add (hi (by fun_prop)) (hi rest.1)]
  --> ⊢ … ≤ ∫ (a_1 : Space) in K, (∑ i ∈ F, g i * W i a_1) * ‖structureFactor a (U n) (θ n) a_1‖ ^ 2 + (ε + |C| * ∑ k, (1 - cos ⟪a_1, a k⟫)) * ‖structureFactor a (U n) (θ n) a_1‖ ^ 2
  refine setIntegral_mono_on (hi (by fun_prop)) (hi (by fun_prop)) hK.measurableSet fun q hq => ?_
  --> q : Space;  hq : q ∈ K
  --> ⊢ … ≤ (∑ i ∈ F, g i * W i q) * ‖structureFactor a (U n) (θ n) q‖ ^ 2 + (ε + |C| * ∑ k, (1 - cos ⟪q, a k⟫)) * ‖structureFactor a (U n) (θ n) q‖ ^ 2
  linear_combination ‖structureFactor a (U n) (θ n) q‖ ^ 2 *
    ((hC q hq).le + mul_le_mul_of_nonneg_right (le_abs_self C) (sum_nonneg (z₀ q)))

end Jellium.Crystal

end Jellium.Upper.Crystal.Bragg

section Jellium.Upper.Crystal.Electrostatics

/-!
# The electrostatic energy of a finite crystal

The energy of a piece of a crystal depends on how it is cut, since a surface charge costs as much as
the bulk. So we shift the lattice at random, uniformly over a cell, and occupy each site with the
probability that it falls inside the background. This leaves no surface charge, if the mean shift is
the centre of the charge `ρ` of a site. The energy per site then tends to the usual sum over the
reciprocal lattice, for any lattice and any shape of the background's cell.

We only need the upper bound, which is `bulkLE_netCharge`. The lattice has the basis `a`, and the
background fills `Ω`. The density of the shift is proportional to a tiling weight `w`, and `U`
contains all the sites that it can put inside.
-/

open MeasureTheory Finset Function Filter Topology Real Jellium.Math
open scoped Shortcuts ComplexConjugate RealInnerProductSpace

namespace Jellium.Crystal

variable (a : Fin 3 → Space) (w ρ : Space → ℝ) (Ω : Set Space) (U : Finset Site)

/-- The law of the shift, given a tiling weight `w`. -/
noncomputable def shifts : Measure Space := volume.withDensity fun x => .ofReal (w x / cellVolume a)

/-- Whether the site `m` lies in `Ω` after the shift `x`. -/
noncomputable def inside (x : Space) (m : Site) : ℝ := Ω.indicator 1 (x + position a m)

/-- The probability that the site `m` lies in `Ω` after the shift. -/
noncomputable def occupation (m : Site) : ℝ := ∫ x, inside a Ω x m ∂shifts a w

/-- The charge of the sites `U`, with the occupations `θ`. -/
noncomputable def latticeCharge (θ : Site → ℝ) (x : Space) : ℂ :=
  ∑ m ∈ U, (θ m : ℂ) * ρ (x - position a m)

/-- The charge of the sites `U` with the occupations `θ`, less the background in `Ω`. -/
noncomputable def netCharge (θ : Site → ℝ) (x : Space) : ℂ :=
  latticeCharge a ρ U θ x - Ω.indicator (fun _ => (cellVolume a : ℂ)⁻¹) x

variable {a w ρ Ω U} {θ : Site → ℝ} {E : Type*} [NormedAddCommGroup E] [NormedSpace ℝ E] {ξ r H : ℝ}

theorem inside_mem (x : Space) (m : Site) : inside a Ω x m ∈ Set.Icc 0 1 := by
  by_cases h : x + position a m ∈ Ω <;> simp [inside, h]

theorem IsCharge.latticeCharge (hρ : IsCharge (ρ ·)) : IsCharge (latticeCharge a ρ U θ) :=
  .sum fun _ => (hρ.comp_sub _).const_mul _

theorem IsCharge.netCharge (hρ : IsCharge (ρ ·)) (hΩ : IsCompact Ω) :
    IsCharge (netCharge a ρ Ω U θ) :=
  hρ.latticeCharge.sub (.indicator hΩ _)

theorem IsCharge.integrable_smul (hρ : IsCharge (ρ ·)) {F : Space → E} (hF : Continuous F) :
    Integrable fun x => ρ x • F x :=
  (hρ.integrable_mul hF.norm.locallyIntegrable).mono
    (hρ.integrable.re.1.smul hF.aestronglyMeasurable) (.of_forall (by simp [norm_smul, mul_comm]))

theorem IsCharge.hat_latticeCharge (hρ : IsCharge (ρ ·)) (q : Space) :
    hat (Crystal.latticeCharge a ρ U θ) q = hat (ρ ·) q * structureFactor a U θ q := by
  refine (hat_sum (fun _ _ => ((hρ.comp_sub _).const_mul _).integrable) q).trans ?_
  --> ⊢ ∑ i ∈ U, hat (fun x => ↑(θ i) * ↑(ρ (x - (position a) i))) q = …
  simp only [hat_const_mul, sub_eq_add_neg, hat_comp_add (ρ ·), neg_neg, ← mul_assoc, ← sum_mul]
  --> ⊢ (∑ i ∈ U, ↑(θ i) * fourierWave q ((position a) i)) * hat (fun x => ↑(ρ x)) q = …
  exact mul_comm ..

/-- A neutral charge with no dipole has no field at long wavelengths. -/
theorem IsCharge.continuous_coulombHat_mul (hρ : IsCharge (ρ ·)) (h₀ : ∫ x, ρ x = 0)
    (h₁ : ∫ x, ρ x • x = 0) : Continuous fun q => coulombHat q * ‖hat (ρ ·) q‖ ^ 2 := by
  refine continuous_iff_continuousAt.2 fun q => ?_
  --> q : Space  ⊢ ContinuousAt (fun q => coulombHat q * ‖hat (fun x => ↑(ρ x)) q‖ ^ 2) q
  obtain hq | rfl := ne_or_eq q 0
  --> hq : q ≠ 0
  · have := continuous_hat hρ.integrable
    --> this : Continuous (hat fun x => ↑(ρ x))
    unfold coulombHat
    --> ⊢ ContinuousAt (fun q => 4 * π / ‖q‖ ^ 2 * ‖hat (fun x => ↑(ρ x)) q‖ ^ 2) q
    fun_prop (disch := simpa)
  -- At the origin the transform is of the order `q ^ 2`, so its square beats Coulomb's pole.
  --> ⊢ ContinuousAt (fun q => coulombHat q * ‖hat (fun x => ↑(ρ x)) q‖ ^ 2) 0
  obtain ⟨r, hr, bound⟩ := hρ.3.isBounded.exists_pos_norm_le
  --> r : ℝ;  hr : r > 0;  bound : ∀ x ∈ tsupport fun x => ↑(ρ x), ‖x‖ ≤ r
  rw [ContinuousAt, show coulombHat 0 = 0 by simp [coulombHat], zero_mul]
  --> ⊢ Tendsto (fun q => coulombHat q * ‖hat (fun x => ↑(ρ x)) q‖ ^ 2) (𝓝 0) (𝓝 0)
  refine squeeze_zero' (.of_forall fun q => mul_nonneg (coulombHat_nonneg q) (sq_nonneg _)) ?_
    (Continuous.tendsto' (f := fun q : Space => 4 * π * (‖q‖ * r ^ 2 * ∫ x, ‖(ρ x : ℂ)‖) ^ 2)
      (by fun_prop) 0 0 (by simp))
  --> ⊢ ∀ᶠ (t : Space) in 𝓝 0, coulombHat t * ‖hat (fun x => ↑(ρ x)) t‖ ^ 2 ≤ 4 * π * (‖t‖ * r ^ 2 * ∫ (x : Space), ‖↑(ρ x)‖) ^ 2
  filter_upwards [Metric.closedBall_mem_nhds 0 (one_div_pos.2 hr)] with q hq
  -- Indeed the first two terms of the phase's Taylor series contribute nothing.
  --> hq : q ∈ Metric.closedBall 0 (1 / r)
  --> ⊢ coulombHat q * ‖hat (fun x => ↑(ρ x)) q‖ ^ 2 ≤ 4 * π * (‖q‖ * r ^ 2 * ∫ (x : Space), ‖↑(ρ x)‖) ^ 2
  have hi := hρ.integrable_smul continuous_id'
  --> hi : Integrable (fun x => ρ x • x) volume
  have dipole : HasComplexIntegral (fun x => ⟪q, ρ x • x⟫) 0 :=
    ⟨(hi.const_inner q).ofReal, by simp [integral_complex_ofReal, integral_inner hi, h₁]⟩
  have taylor := ((HasComplexIntegral.sub (a := hat (ρ ·) q) (b := 0)
    ⟨integrable_fourierWave_mul hρ.integrable, rfl⟩
    ⟨hρ.integrable, by simp [integral_complex_ofReal, h₀]⟩).add (dipole.const_mul .I)).eq
  --> taylor : ∫ (x : Space), fourierWave q x * ↑(ρ x) - ↑(ρ x) + Complex.I * ↑⟪q, ρ x • x⟫ = hat (fun x => ↑(ρ x)) q - 0 + Complex.I * 0
  rw [mul_zero, add_zero, sub_zero] at taylor
  --> taylor : ∫ (x : Space), fourierWave q x * ↑(ρ x) - ↑(ρ x) + Complex.I * ↑⟪q, ρ x • x⟫ = hat (fun x => ↑(ρ x)) q
  grw [← taylor, norm_integral_le_of_norm_le (hρ.integrable.norm.const_mul ((‖q‖ * r) ^ 2))
    (.of_forall fun x => ?_), integral_const_mul]
  --> ⊢ coulombHat q * ((‖q‖ * r) ^ 2 * ∫ (a : Space), ‖↑(ρ a)‖) ^ 2 ≤ …
  · obtain rfl | h := eq_or_ne q 0
    --> hq : 0 ∈ Metric.closedBall 0 (1 / r);  dipole : HasComplexIntegral (fun x => ↑⟪0, ρ x • x⟫) 0
    --> taylor : ∫ (x : Space), fourierWave 0 x * ↑(ρ x) - ↑(ρ x) + Complex.I * ↑⟪0, ρ x • x⟫ = hat (fun x => ↑(ρ x)) 0
    --> ⊢ coulombHat 0 * ((‖0‖ * r) ^ 2 * ∫ (a : Space), ‖↑(ρ a)‖) ^ 2 ≤ 4 * π * (‖0‖ * r ^ 2 * ∫ (x : Space), ‖↑(ρ x)‖) ^ 2
    exacts [by simp, le_of_eq (by unfold coulombHat; /-> hq : q ∈ Metric.closedBall 0 (1 / r);  dipole : HasComplexIntegral (fun x => ↑⟪q, ρ x • x⟫) 0;  taylor : ∫ (x : Space), fourierWave q x * ↑(ρ x) - ↑(ρ x) + Complex.I * ↑⟪q, ρ x • x⟫ = hat (fun x => ↑(ρ x)) q;  h : q ≠ 0  ⊢ 4 * π / ‖q‖ ^ 2 * ((‖q‖ * r) ^ 2 * ∫ (a : Space), ‖↑(ρ a)‖) ^ 2 = 4 * π * (‖q‖ * r ^ 2 * ∫ (x : Space), ‖↑(ρ x)‖) ^ 2 -/ field)]
  --> ⊢ 0 ≤ coulombHat q
  · exact coulombHat_nonneg q
  -- Its remainder is small wherever there is charge.
  --> x : Space
  --> ⊢ ‖fourierWave q x * ↑(ρ x) - ↑(ρ x) + Complex.I * ↑⟪q, ρ x • x⟫‖ ≤ (‖q‖ * r) ^ 2 * ‖↑(ρ x)‖
  by_cases h : ρ x = 0
  --> h : ρ x = 0
  · simp [h]
  --> h : ¬ρ x = 0
  have small : ‖(-⟪q, x⟫ : ℝ) * Complex.I‖ ≤ ‖q‖ * r := by
    grw [← bound x (subset_closure (by simpa))]
    --> ⊢ ‖↑(-⟪q, x⟫) * Complex.I‖ ≤ ‖q‖ * ‖x‖
    simpa using abs_real_inner_le_norm q x
  grw [← small, ← Complex.norm_exp_sub_one_sub_id_le
    (small.trans ((le_div_iff₀ hr).1 (mem_closedBall_zero_iff.1 hq))), ← norm_mul]
  --> ⊢ … ≤ ‖(Complex.exp (↑(-⟪q, x⟫) * Complex.I) - 1 - ↑(-⟪q, x⟫) * Complex.I) * ↑(ρ x)‖
  exact le_of_eq (congrArg _ (by simp [fourierWave, inner_smul_right]; /-> ⊢ Complex.exp (-(↑⟪q, x⟫ * Complex.I)) * ↑(ρ x) - ↑(ρ x) + Complex.I * (↑(ρ x) * ↑⟪q, x⟫) = (Complex.exp (-(↑⟪q, x⟫ * Complex.I)) - 1 + ↑⟪q, x⟫ * Complex.I) * ↑(ρ x) -/ ring))

section Shifts

variable (ha : 0 < cellVolume a) (hw : IsTilingWeight a 1 w)

/-! ### The random shift -/

include hw in
theorem isCharge_tiling (c : ℝ) : IsCharge fun x => (w x / c : ℝ) :=
  .of_continuous (by have := hw.continuous; /-> this : Continuous w  ⊢ Continuous fun x => ↑(w x / c) -/ fun_prop)
    (hw.hasCompactSupport.comp_left (g := fun t => ((t / c : ℝ) : ℂ)) (by simp))

include ha hw

theorem integral_shifts (F : Space → E) :
    ∫ x, F x ∂shifts a w = ∫ x, (w x / cellVolume a) • F x := by
  have := hw.continuous
  --> this : Continuous w
  rw [shifts, integral_withDensity_eq_integral_toReal_smul (by fun_prop) (by simp)]
  --> ⊢ ∫ (x : Space), (ENNReal.ofReal (w x / cellVolume a)).toReal • F x ∂volume = …
  simp only [ENNReal.toReal_ofReal (div_nonneg (hw.nonneg _) ha.le)]

theorem integral_tiling_div : ∫ x, w x / cellVolume a = 1 := by
  simp [integral_div, hw.integral_eq ha, ha.ne']

theorem isProbabilityMeasure_shifts : IsProbabilityMeasure (shifts a w) :=
  isProbabilityMeasure_iff_real.2 <| by
    --> ⊢ (shifts a w).real Set.univ = 1
    simpa [integral_tiling_div ha hw] using integral_shifts ha hw fun _ => (1 : ℝ)

omit ha in
theorem exists_ae_norm_le : ∃ r, ∀ᵐ x ∂shifts a w, ‖x‖ ≤ r := by
  have := hw.continuous
  --> this : Continuous w
  exact hw.hasCompactSupport.isBounded.exists_norm_le.imp fun r hr =>
    (ae_withDensity_iff (by fun_prop)).2 <|
      .of_forall fun x hx => hr x (subset_closure fun h => by simp [h] at hx)

/-- The squared net charge is of the order of the volume. -/
theorem exists_netCharge_sq_le (hρ : IsCharge (ρ ·)) :
    ∃ C, ∀ Ω U θ, IsCompact Ω → θ ∈ Set.Icc 0 1 → volume.real Ω = (∑ m ∈ U, θ m) * cellVolume a →
      ∫ x, ‖netCharge a ρ Ω U θ x‖ ^ 2 ≤ C * ∑ m ∈ U, θ m := by
  obtain ⟨⟨B, hB⟩, F, hF⟩ := hρ.bounded, exists_cover ha hw hρ.3
  --> B : ℝ;  hB : ∀ (x : Space), ‖↑(ρ x)‖ ≤ B;  F : Finset Site
  --> hF : ∀ x ∈ tsupport fun x => ↑(ρ x), ∀ m ∉ F, w (x - (position a) m) = 0
  have B₀ := (norm_nonneg _).trans (hB 0)
  -- Finitely many tiles cover a site's charge, so all sites together have a bounded density.
  --> B₀ : 0 ≤ B
  have le (x) : ‖(ρ x : ℂ)‖ ≤ ∑ j ∈ F, B * w (x - position a j) := by
    by_cases h : (ρ x : ℂ) = 0
    --> h : ↑(ρ x) = 0
    · simpa only [h, norm_zero] using sum_nonneg fun _ _ => mul_nonneg B₀ (hw.nonneg _)
    --> h : ¬↑(ρ x) = 0
    · grw [← mul_sum, sum_cover hw (hF x (subset_closure h)), mul_one, hB]
  refine ⟨(∑ _ ∈ F, B * 1 + (cellVolume a)⁻¹) * ((∫ x, ‖(ρ x : ℂ)‖) + 1), fun Ω U θ hΩ hθ hN => ?_⟩
  --> Ω : Set Space;  U : Finset Site;  θ : Site → ℝ;  hΩ : IsCompact Ω;  hθ : θ ∈ Set.Icc 0 1
  --> hN : volume.real Ω = (∑ m ∈ U, θ m) * cellVolume a
  --> ⊢ … ≤ (∑ x ∈ F, B * 1 + (cellVolume a)⁻¹) * ((∫ (x : Space), ‖↑(ρ x)‖) + 1) * ∑ m ∈ U, θ m
  have size (x) : ‖netCharge a ρ Ω U θ x‖ ≤
      ∑ m ∈ U, θ m * ‖(ρ (x - position a m) : ℂ)‖ + Ω.indicator (fun _ => (cellVolume a)⁻¹) x :=
    norm_sub_le_of_le (norm_sum_le_of_le _ fun m _ => by simp [abs_of_nonneg (hθ.1 m)])
      (by simp [norm_indicator_eq_indicator_norm, abs_of_pos ha])
  --> size : ∀ (x : Space), ‖netCharge a ρ Ω U θ x‖ ≤ ∑ m ∈ U, θ m * ‖↑(ρ (x - (position a) m))‖ + Ω.indicator (fun x => (cellVolume a)⁻¹) x
  have sup (x) : ‖netCharge a ρ Ω U θ x‖ ≤ ∑ _ ∈ F, B * 1 + (cellVolume a)⁻¹ := by
    refine (size x).trans (add_le_add ?_ (Set.indicator_le_self' (by simp [ha.le]) x))
    --> ⊢ ∑ m ∈ U, θ m * ‖↑(ρ (x - (position a) m))‖ ≤ ∑ x ∈ F, B * 1
    grw [sum_le_sum fun m _ => (mul_le_of_le_one_left (norm_nonneg _) (hθ.2 m)).trans (le _),
      sum_comm]
    --> ⊢ ∑ y ∈ F, ∑ x_1 ∈ U, B * w (x - (position a) x_1 - (position a) y) ≤ ∑ x ∈ F, B * 1
    exact sum_le_sum fun j _ => sum_le_hasSum U (fun _ _ => mul_nonneg B₀ (hw.nonneg _))
      ((tiling_hasSum (tiling_translate hw _) x).mul_left B)
  -- The square is at most that bound times the modulus, to which each site adds a fixed amount.
  --> sup : ∀ (x : Space), ‖netCharge a ρ Ω U θ x‖ ≤ ∑ x ∈ F, B * 1 + (cellVolume a)⁻¹
  have i₁ (m) (_ : m ∈ U) := (hρ.comp_sub (position a m)).integrable.norm.const_mul (θ m)
  --> i₁ : ∀ m ∈ U, Integrable (fun x => θ m * ‖↑(ρ (x - (position a) m))‖) volume
  have i₂ := (integrableOn_const (C := (cellVolume a)⁻¹) (μ := volume)
    hΩ.measure_ne_top).integrable_indicator hΩ.measurableSet
  --> i₂ : Integrable (Ω.indicator fun x => (cellVolume a)⁻¹) volume
  refine (integral_mono_of_nonneg (.of_forall fun _ => sq_nonneg _)
    (((integrable_finsetSum U i₁).fun_add i₂).const_mul _) (.of_forall fun x =>
      (sq _).trans_le (mul_le_mul (sup x) (size x) (norm_nonneg _) (by positivity)))).trans_eq ?_
  --> ⊢ ∫ (a_1 : Space), (∑ x ∈ F, B * 1 + (cellVolume a)⁻¹) * (∑ i ∈ U, θ i * ‖↑(ρ (a_1 - (position a) i))‖ + Ω.indicator (fun x => (cellVolume a)⁻¹) a_1) = …
  rw [integral_const_mul, integral_add (integrable_finsetSum U i₁) i₂, integral_finsetSum U i₁,
    integral_indicator_const _ hΩ.measurableSet, hN]
  --> ⊢ (∑ x ∈ F, B * 1 + (cellVolume a)⁻¹) * ((∑ i ∈ U, ∫ (a_1 : Space), θ i * ‖↑(ρ (a_1 - (position a) i))‖) + ((∑ m ∈ U, θ m) * cellVolume a) • (cellVolume a)⁻¹) = …
  simp only [integral_const_mul, integral_sub_right_eq_self fun x => ‖(ρ x : ℂ)‖, ← sum_mul,
    smul_eq_mul]
  --> ⊢ ((∑ i ∈ F, B) * 1 + (cellVolume a)⁻¹) * ((∑ i ∈ U, θ i) * ∫ (x : Space), ‖↑(ρ x)‖ ∂volume + (∑ i ∈ U, θ i) * cellVolume a * (cellVolume a)⁻¹) = ((∑ i ∈ F, B) * 1 + (cellVolume a)⁻¹) * ((∫ (x : Space), ‖↑(ρ x)‖) + 1) * ∑ i ∈ U, θ i
  field

theorem occupation_mem : occupation a w Ω ∈ Set.Icc 0 1 := by
  have := isProbabilityMeasure_shifts ha hw
  --> this : IsProbabilityMeasure (shifts a w)
  exact ⟨fun m => integral_nonneg fun x => (inside_mem x m).1, fun m =>
    (integral_mono_of_nonneg (.of_forall fun x => (inside_mem x m).1) (integrable_const 1)
      (.of_forall fun x => (inside_mem x m).2)).trans (by simp)⟩

variable (hΩ : IsCompact Ω)
include hΩ

theorem memLp_inside (m : Site) (p : ENNReal) : MemLp (inside a Ω · m) p (shifts a w) := by
  have := isProbabilityMeasure_shifts ha hw
  --> this : IsProbabilityMeasure (shifts a w)
  exact (memLp_const (1 : ℝ)).indicator
    (measurable_add_const (position a m) hΩ.measurableSet).nullMeasurableSet

theorem integral_inside_smul (F : Space → E) (m : Site) :
    ∫ x, inside a Ω x m • F (x + position a m) ∂shifts a w =
      ∫ x in Ω, (w (x - position a m) / cellVolume a) • F x := by
  rw [integral_shifts ha hw, ← integral_sub_right_eq_self _ (position a m),
    ← integral_indicator hΩ.measurableSet]
  --> ⊢ ∫ (x : Space), … • inside a Ω (x - (position a) m) m • F (x - (position a) m + (position a) m) ∂volume = ∫ (x : Space), Ω.indicator (fun x => (w (x - (position a) m) / cellVolume a) • F x) x ∂volume
  congr with x
  --> x : Space
  --> ⊢ (w (x - (position a) m) / cellVolume a) • inside a Ω (x - (position a) m) m • F (x - (position a) m + (position a) m) = Ω.indicator (fun x => (w (x - (position a) m) / cellVolume a) • F x) x
  by_cases h : x ∈ Ω <;> simp [inside, h]

/-- On average, the shifted sites cover `Ω` uniformly. -/
theorem sum_integral_inside (hU : ∀ x ∈ Ω, ∑ m ∈ U, w (x - position a m) = ξ) {F : Space → E}
    (hF : Continuous F) :
    ∑ m ∈ U, ∫ x, inside a Ω x m • F (x + position a m) ∂shifts a w =
      ∫ x in Ω, (ξ / cellVolume a) • F x := by
  have := hw.continuous
  --> this : Continuous w
  simp only [integral_inside_smul ha hw hΩ]
  --> ⊢ ∑ x ∈ U, ∫ (x_1 : Space) in Ω, (w (x_1 - (position a) x) / cellVolume a) • F x_1 = …
  rw [← integral_finsetSum _ fun _ _ => ContinuousOn.integrableOn_compact hΩ (by fun_prop)]
  --> ⊢ ∫ (a_1 : Space) in Ω, ∑ i ∈ U, (w (a_1 - (position a) i) / cellVolume a) • F a_1 ∂volume = …
  exact setIntegral_congr_fun hΩ.measurableSet fun x hx => by rw [← sum_smul, ← sum_div, hU x hx]

/-- If the sites `U` have the share `ξ` of the tiling, then they hold that share of the
electrons. -/
theorem sum_occupation (hU : ∀ x ∈ Ω, ∑ m ∈ U, w (x - position a m) = ξ) :
    ∑ m ∈ U, occupation a w Ω m = volume.real Ω * (ξ / cellVolume a) := by
  simpa [occupation] using sum_integral_inside ha hw hΩ hU (continuous_const (y := (1 : ℝ)))

variable (hU : ∀ x ∈ Ω, ∀ m ∉ U, w (x - position a m) = 0)
include hU

theorem pairCount_occupation (R : Site) :
    pairCount U (occupation a w Ω) R = ∑ m ∈ U, occupation a w Ω m * occupation a w Ω (R + m) := by
  have zero (m) (hm : m ∉ U) : occupation a w Ω m = 0 := by
    simpa [occupation] using (integral_inside_smul ha hw hΩ (fun _ => (1 : ℝ)) m).trans
      (setIntegral_eq_zero_of_forall_eq_zero fun x hx => by simp [hU x hx m hm])
  exact sum_congr rfl fun m _ => by simp +contextual [sub_eq_iff_eq_add, zero]

/-- The sites deep inside `Ω` are fully occupied. -/
theorem le_pairCount (hr : ∀ᵐ x ∂shifts a w, ‖x‖ ≤ r) {K : Set Space} (hK : IsCompact K) (R : Site)
    (sub : K ⊆ Ω) (deep : ∀ x ∈ K, ∀ z, ‖z‖ ≤ r + r + ‖position a R‖ → x + z ∈ Ω) :
    volume.real K * (1 / cellVolume a) ≤ pairCount U (occupation a w Ω) R := by
  have := isProbabilityMeasure_shifts ha hw
  --> this : IsProbabilityMeasure (shifts a w)
  rw [pairCount_occupation ha hw hΩ hU,
    ← sum_occupation ha hw hK fun x hx => sum_cover hw (hU x (sub hx))]
  --> ⊢ ∑ m ∈ U, occupation a w K m ≤ ∑ m ∈ U, occupation a w Ω m * occupation a w Ω (R + m)
  refine sum_le_sum fun m _ => ?_
  --> m : Site;  x✝ : m ∈ U  ⊢ occupation a w K m ≤ occupation a w Ω m * occupation a w Ω (R + m)
  rw [occupation, occupation, ← integral_mul_const]
  --> ⊢ ∫ (x : Space), inside a K x m ∂shifts a w ≤ ∫ (a_1 : Space), inside a Ω a_1 m * occupation a w Ω (R + m) ∂shifts a w
  refine integral_mono_of_nonneg (.of_forall fun x => (inside_mem x m).1)
    (((memLp_inside ha hw hΩ m 1).integrable le_rfl).mul_const _) (hr.mono fun x hx => ?_)
  --> x : Space;  hx : ‖x‖ ≤ r
  --> ⊢ (fun x => inside a K x m) x ≤ (fun a_1 => inside a Ω a_1 m * occupation a w Ω (R + m)) x
  by_cases h : x + position a m ∈ K
  --> h : x + (position a) m ∈ K
  · suffices occupation a w Ω (R + m) = 1 by simp [inside, h, sub h, this]
    refine integral_eq_const (hr.mono fun y hy => Set.indicator_of_mem ?_ _)
    --> y : Space;  hy : ‖y‖ ≤ r  ⊢ y + (position a) (R + m) ∈ Ω
    convert deep _ h _ (norm_add_le_of_le (norm_sub_le_of_le hy hx) le_rfl) using 1
    --> ⊢ y + (position a) (R + m) = x + (position a) m + (y - x + (position a) R)
    rw [map_add]
    --> ⊢ y + ((position a) R + (position a) m) = x + (position a) m + (y - x + (position a) R)
    abel
  --> h : x + (position a) m ∉ K
  · exact (Set.indicator_of_notMem h _).trans_le
      (mul_nonneg (inside_mem x m).1 ((occupation_mem ha hw).1 _))

/-- The fluctuation of the structure factor with the shift is a surface term. -/
theorem hasZoneMean_fluctuation :
    HasZoneMean a
      (fun q => ∫ x, ‖structureFactor a U (inside a Ω x - occupation a w Ω) q‖ ^ 2 ∂shifts a w)
      (∑ m ∈ U, occupation a w Ω m - pairCount U (occupation a w Ω) 0) := by
  have := isProbabilityMeasure_shifts ha hw
  --> this : IsProbabilityMeasure (shifts a w)
  convert hasZoneMean_integral ha U (θ := fun x => inside a Ω x - occupation a w Ω) fun m =>
    (memLp_inside ha hw hΩ m 2).sub (memLp_const _) using 1
  --> ⊢ ∑ m ∈ U, occupation a w Ω m - pairCount U (occupation a w Ω) 0 = ∑ m ∈ U, ∫ (x : Space), (inside a Ω x - occupation a w Ω) m ^ 2 ∂shifts a w
  rw [pairCount_occupation ha hw hΩ hU, ← sum_sub_distrib]
  --> ⊢ ∑ x ∈ U, (occupation a w Ω x - occupation a w Ω x * occupation a w Ω (0 + x)) = …
  refine sum_congr rfl fun m _ => ?_
  --> m : Site;  x✝ : m ∈ U  ⊢ occupation a w Ω m - occupation a w Ω m * occupation a w Ω (0 + m) = …
  have h := memLp_inside ha hw hΩ m 2
  --> h : MemLp (fun x => inside a Ω x m) 2 (shifts a w)
  have idem (x) : inside a Ω x m ^ 2 = inside a Ω x m := by
    by_cases h : x + position a m ∈ Ω <;> simp [inside, h]
  simpa [idem, occupation, ← sq] using (ProbabilityTheory.variance_eq_sub h).symm.trans
    (ProbabilityTheory.variance_eq_integral h.aemeasurable)

/-- The net charge consists of neutral cells, and of a layer of dipoles at the surface. -/
theorem hat_netCharge_sub_le (hr : ∀ᵐ x ∂shifts a w, ‖x‖ ≤ r) (hρ : IsCharge (ρ ·)) (q : Space) :
    ‖hat (netCharge a ρ Ω U (occupation a w Ω)) q -
        (hat (ρ ·) q - hat (fun x => (w x / cellVolume a : ℝ)) q) *
          structureFactor a U (occupation a w Ω) q‖ ^ 2 ≤
      (‖q‖ * r) ^ 2 *
        ∫ x, ‖structureFactor a U (inside a Ω x - occupation a w Ω) q‖ ^ 2 ∂shifts a w := by
  have := isProbabilityMeasure_shifts ha hw
  --> this : IsProbabilityMeasure (shifts a w)
  have hm (m p) :=
    (memLp_inside ha hw hΩ m p).ofReal (K := ℂ) |>.mul_const (fourierWave q (position a m))
  --> hm : ∀ (m : Site) (p : ENNReal), MemLp (fun x => ↑(inside a Ω x m) * fourierWave q ((position a) m)) p (shifts a w)
  have hi (m) (_ : m ∈ U) := (hm m 1).integrable le_rfl
  --> hi : ∀ m ∈ U, Integrable (fun x => ↑(inside a Ω x m) * fourierWave q ((position a) m)) (shifts a w)
  set S := structureFactor a U (occupation a w Ω) q
  -- `T x` is the structure factor of the sites that the shift `x` puts inside. Its mean is `S`.
  --> ⊢ ‖… - … * S‖ ^ 2 ≤ …
  let T (x) := structureFactor a U (inside a Ω x) q
  have iT : Integrable T (shifts a w) := integrable_finsetSum _ hi
  have L2 : MemLp (T · - S) 2 (shifts a w) :=
    (memLp_finsetSum U fun m _ => hm m 2).sub (memLp_const S)
  have mean : ∫ x, T x ∂shifts a w = S := (integral_finsetSum U hi).trans <| by
    --> ⊢ ∑ i ∈ U, ∫ (a_1 : Space), ↑(inside a Ω a_1 i) * fourierWave q ((position a) i) ∂shifts a w = S
    simp [S, structureFactor, integral_mul_const, integral_complex_ofReal, occupation]
  -- The background is the mean of these shifted point charges.
  have background : hat (Ω.indicator fun _ => (cellVolume a : ℂ)⁻¹) q =
      ∫ x, fourierWave q x * T x ∂shifts a w := by
    simp only [hat, ← Set.indicator_mul_right, integral_indicator hΩ.measurableSet, T,
      structureFactor, mul_sum]
    --> ⊢ ∫ (j : Space) in Ω, fourierWave q j * (↑(cellVolume a))⁻¹ ∂volume = ∫ (x : Space), ∑ i ∈ U, fourierWave q x * (↑(inside a Ω x i) * fourierWave q ((position a) i)) ∂shifts a w
    refine .trans ?_ (integral_finsetSum U fun m h => integrable_fourierWave_mul (hi m h)).symm
    --> ⊢ … = ∑ i ∈ U, ∫ (a_1 : Space), fourierWave q a_1 * (↑(inside a Ω a_1 i) * fourierWave q ((position a) i)) ∂shifts a w
    simpa [fourierWave_add, mul_comm, mul_left_comm] using (sum_integral_inside ha hw hΩ
      (fun x hx => sum_cover hw (hU x hx)) (F := fourierWave q) (by fun_prop)).symm
  --> background : hat (Ω.indicator fun x => (↑(cellVolume a))⁻¹) q = ∫ (x : Space), fourierWave q x * T x ∂shifts a w
  have cell : hat (fun x => (w x / cellVolume a : ℝ)) q = ∫ x, fourierWave q x ∂shifts a w := by
    simp [integral_shifts ha hw, hat, mul_comm]
  -- What is left is the covariance of `T` and the shift's phase, which is within `‖q‖ * r` of 1.
  have i₁ := L2.integrable one_le_two
  --> i₁ : Integrable (fun x => T x - S) (shifts a w)
  calc _ = ‖∫ x, fourierWave q x * (T x - S) - (T x - S) ∂shifts a w‖ ^ 2 := by
        unfold netCharge
        --> ⊢ ‖hat (fun x => latticeCharge a ρ U (occupation a w Ω) x - Ω.indicator (fun x => (↑(cellVolume a))⁻¹) x) q - …‖ ^ 2 = …
        rw [integral_sub (integrable_fourierWave_mul i₁) i₁, integral_sub iT (integrable_const S),
          hat_sub hρ.latticeCharge.integrable (IsCharge.indicator hΩ _).integrable, ← norm_neg]
        --> ⊢ ‖-(hat (latticeCharge a ρ U (occupation a w Ω)) q - hat (Ω.indicator fun x => (↑(cellVolume a))⁻¹) q - …)‖ ^ 2 = ‖∫ (a : Space), fourierWave q a * (T a - S) ∂shifts a w - (∫ (a : Space), T a ∂shifts a w - ∫ (a : Space), S ∂shifts a w)‖ ^ 2
        simp only [mul_sub]
        --> ⊢ … = ‖∫ (a : Space), fourierWave q a * T a - fourierWave q a * S ∂shifts a w - …‖ ^ 2
        rw [integral_sub (integrable_fourierWave_mul iT)
          (integrable_fourierWave_mul (integrable_const S)), cell]
        --> ⊢ ‖-(… - (hat (fun x => ↑(ρ x)) q - ∫ (x : Space), fourierWave q x ∂shifts a w) * S)‖ ^ 2 = ‖∫ (a : Space), fourierWave q a * T a ∂shifts a w - ∫ (a : Space), fourierWave q a * S ∂shifts a w - …‖ ^ 2
        simp [hρ.hat_latticeCharge, background, mean, integral_mul_const, sub_mul, S]
    _ ≤ (∫ x, ‖q‖ * r * ‖T x - S‖ ∂shifts a w) ^ 2 := by
      gcongr
      --> ⊢ … ≤ ∫ (x : Space), ‖q‖ * r * ‖T x - S‖ ∂shifts a w
      refine norm_integral_le_of_norm_le (i₁.norm.const_mul _) (hr.mono fun x hx => ?_)
      --> x : Space;  hx : ‖x‖ ≤ r  ⊢ ‖fourierWave q x * (T x - S) - (T x - S)‖ ≤ ‖q‖ * r * ‖T x - S‖
      grw [← sub_one_mul, norm_mul, fourierWave, mul_comm _ Complex.I,
        norm_exp_I_mul_ofReal_sub_one_le, norm_neg, norm_inner_le_norm, hx]
    _ ≤ _ := by
      have jensen := ProbabilityTheory.variance_nonneg (‖T · - S‖) (shifts a w)
      --> jensen : 0 ≤ ProbabilityTheory.variance (fun x => ‖T x - S‖) (shifts a w)
      rw [ProbabilityTheory.variance_eq_sub L2.norm, sub_nonneg] at jensen
      --> jensen : (∫ (x : Space), ‖T x - S‖ ∂shifts a w) ^ 2 ≤ ∫ (x : Space), ((fun x => ‖T x - S‖) ^ 2) x ∂shifts a w
      grw [integral_const_mul, mul_pow, jensen]
      --> ⊢ (‖q‖ * r) ^ 2 * ∫ (x : Space), ((fun x => ‖T x - S‖) ^ 2) x ∂shifts a w ≤ …
      simp [T, S, structureFactor, sub_mul]

end Shifts

section Limit

variable {e : Fin 3 → Space} {U : ℕ → Finset Site} (ha : 0 < cellVolume a)
  (he : cellVolume e = cellVolume a) (hw : IsTilingWeight a 1 w)
  (hU : ∀ n, ∀ x ∈ region e n, ∀ m ∉ U n, w (x - position a m) = 0)
include ha he hw hU

/-! ### Large crystals -/

/-- The crystal is exactly neutral. -/
theorem sum_occupation_region (n : ℕ) : ∑ m ∈ U n, occupation a w (region e n) m = n ^ 3 := by
  rw [sum_occupation ha hw (isCompact_region e n) fun x hx => sum_cover hw (hU n x hx),
    volume_real_region n (he ▸ ha), he]
  --> ⊢ ↑n ^ 3 * cellVolume a * (1 / cellVolume a) = ↑n ^ 3
  field

/-- In a large crystal almost every site has its neighbour at `R`, since the exceptions lie in a
surface layer of fixed thickness. -/
theorem tendsto_pairCount (R : Site) :
    Tendsto (fun n => pairCount (U n) (occupation a w (region e n)) R / n ^ 3) atTop (𝓝 1) := by
  obtain ⟨r, hr⟩ := exists_ae_norm_le hw
  --> r : ℝ;  hr : ∀ᵐ (x : Space) ∂shifts a w, ‖x‖ ≤ r
  obtain ⟨d, d₀, hd⟩ :
      ∃ d ≥ 0, ∀ k, ∀ z : Space, ‖z‖ ≤ r + r + ‖position a R‖ → |⟪dualEdge e k, z⟫| ≤ d :=
    ⟨‖dualEdge e‖ * |r + r + ‖position a R‖|, by positivity, fun k z hz => by
      --> k : Fin 3;  z : Space;  hz : ‖z‖ ≤ r + r + ‖(position a) R‖
      --> ⊢ |⟪dualEdge e k, z⟫| ≤ ‖dualEdge e‖ * |r + r + ‖(position a) R‖|
      grw [abs_real_inner_le_norm, norm_le_pi_norm (dualEdge e), hz, ← le_abs_self]⟩
  refine tendsto_of_tendsto_of_tendsto_of_le_of_le' (g := fun n : ℕ => (1 - 2 * d / n) ^ 3)
    (by simpa using ((tendsto_const_div_atTop_nhds_zero_nat (2 * d)).const_sub 1).pow 3)
    tendsto_const_nhds ?_ (.of_forall fun n => div_le_one_of_le₀ ?_ (by positivity))
  --> ⊢ ∀ᶠ (b : ℕ) in atTop, (1 - 2 * d / ↑b) ^ 3 ≤ pairCount (U b) (occupation a w (region e b)) R / ↑b ^ 3
  · filter_upwards [tendsto_natCast_atTop_atTop.eventually_gt_atTop (2 * d)] with n hn
    --> n : ℕ;  hn : 2 * d < ↑n
    --> ⊢ (1 - 2 * d / ↑n) ^ 3 ≤ pairCount (U n) (occupation a w (region e n)) R / ↑n ^ 3
    have box := region_eq_edgeBox (he ▸ ha) n
    --> box : region e n = edgeBox e 0 ↑n
    have : (0 : ℝ) < n := by linarith
    grw [← le_pairCount ha hw (isCompact_region e n) (hU n) hr
        (isCompact_edgeBox (he ▸ ha) d (n - d)) R
        (box ▸ edgeBox_mono e d₀ (by linarith)) fun x hx z hz => box ▸ fun k => ?_,
      volume_real_edgeBox (he ▸ ha) (by linarith), he]
    --> ⊢ (1 - 2 * d / ↑n) ^ 3 ≤ (↑n - d - d) ^ 3 * cellVolume a * (1 / cellVolume a) / ↑n ^ 3
    · exact le_of_eq (by field)
    --> x : Space;  hx : x ∈ edgeBox e d (↑n - d);  z : Space;  hz : ‖z‖ ≤ r + r + ‖(position a) R‖
    --> k : Fin 3  ⊢ ⟪dualEdge e k, x + z⟫ ∈ Set.Icc 0 ↑n
    rw [inner_add_right]
    --> ⊢ ⟪dualEdge e k, x⟫ + ⟪dualEdge e k, z⟫ ∈ Set.Icc 0 ↑n
    constructor <;> linarith [abs_le.1 (hd k z hz), (hx k).1, (hx k).2]
  --> n : ℕ  ⊢ pairCount (U n) (occupation a w (region e n)) R ≤ ↑n ^ 3
  · rw [pairCount_occupation ha hw (isCompact_region e n) (hU n),
      ← sum_occupation_region ha he hw hU]
    --> ⊢ ∑ m ∈ U n, occupation a w (region e n) m * occupation a w (region e n) (R + m) ≤ ∑ m ∈ U n, occupation a w (region e n) m
    exact sum_le_sum fun m _ =>
      mul_le_of_le_one_right ((occupation_mem ha hw).1 m) ((occupation_mem ha hw).2 _)

/-- **The electrostatic energy per site** is at most the sum over the reciprocal lattice. The
hypothesis `h₁` says that the mean shift is the centre of a site's charge. -/
theorem bulkLE_netCharge (hρ : IsCharge (ρ ·)) (h₀ : ∫ x, ρ x = 1)
    (h₁ : ∫ x, (w x / cellVolume a) • x = ∫ x, ρ x • x)
    (hH : ∀ F : Finset Space,
      (∀ G ∈ F, IsReciprocal a G) → ∑ G ∈ F, coulombHat G * ‖hat (ρ ·) G‖ ^ 2 ≤ H) :
    BulkLE (fun n => ∫ q,
        coulombHat q * ‖hat (netCharge a ρ (region e n) (U n) (occupation a w (region e n))) q‖ ^ 2)
      (H * ((2 * π) ^ 3 / cellVolume a)) := by
  obtain ⟨⟨r, hr⟩, C, hC⟩ := exists_ae_norm_le hw, exists_netCharge_sq_le ha hw hρ
  -- A site less its share of the background has no charge or dipole, so `q = 0` is harmless.
  --> r : ℝ;  hr : ∀ᵐ (x : Space) ∂shifts a w, ‖x‖ ≤ r;  C : ℝ
  --> hC : ∀ (Ω : Set Space) (U : Finset Site) (θ : Site → ℝ), IsCompact Ω → θ ∈ Set.Icc 0 1 → volume.real Ω = (∑ m ∈ U, θ m) * cellVolume a → ∫ (x : Space), ‖netCharge a ρ Ω U θ x‖ ^ 2 ≤ C * ∑ m ∈ U, θ m
  have hτ := isCharge_tiling hw (cellVolume a)
  --> hτ : IsCharge fun x => ↑(w x / cellVolume a)
  have cont := IsCharge.continuous_coulombHat_mul (ρ := fun x => ρ x - w x / cellVolume a)
    (by simpa only [Complex.ofReal_sub] using hρ.sub hτ)
    (by rw [integral_sub (integrable_of_integral_eq_one h₀) (hw.integrable.div_const _), h₀,
      integral_tiling_div ha hw, sub_self])
    (by simp only [sub_smul, h₁, sub_self,
      integral_sub (hρ.integrable_smul continuous_id') (hτ.integrable_smul continuous_id')])
  --> cont : Continuous fun q => coulombHat q * ‖hat (fun x => ↑(ρ x - w x / cellVolume a)) q‖ ^ 2
  simp only [Complex.ofReal_sub, hat_sub hρ.integrable hτ.integrable] at cont
  -- The wave numbers above `1 / ε` cost of the order of `ε ^ 2` per site.
  --> cont : Continuous fun q => coulombHat q * ‖hat (fun x => ↑(ρ x)) q - hat (fun x => ↑(w x / cellVolume a)) q‖ ^ 2
  refine .of_forall
    (L := fun ε => 4 * π * ε ^ 2 * ((2 * π) ^ 3 * C) + (1 + ε) * (H * ((2 * π) ^ 3 / cellVolume a)))
    (by fun_prop) (by simp) fun ε hε => ?_
  --> ε : ℝ;  hε : ε > 0
  --> ⊢ BulkLE … (4 * π * ε ^ 2 * ((2 * π) ^ 3 * C) + (1 + ε) * (H * ((2 * π) ^ 3 / cellVolume a)))
  have hK := isCompact_closedBall (0 : Space) ε⁻¹
  --> hK : IsCompact (Metric.closedBall 0 ε⁻¹)
  obtain ⟨A, hA⟩ := exists_setIntegral_le ha hK
  -- Below that, the neutral cells obey Bragg's law, and the background adds nothing to the peaks.
  --> A : ℝ
  --> hA : ∀ (p : Space → ℝ) (μ : ℝ), HasZoneMean a p μ → (∀ (q : Space), 0 ≤ p q) → ∫ (q : Space) in Metric.closedBall 0 ε⁻¹, p q ≤ A * μ
  have bulk := bulkLE_structureFactor ha (tendsto_pairCount ha he hw hU) hK cont
    (fun q => mul_nonneg (coulombHat_nonneg q) (sq_nonneg _)) fun F hF =>
      (sum_congr rfl fun G hG => by
        --> F : Finset Space;  hF : ∀ G ∈ F, IsReciprocal a G;  G : Space;  hG : G ∈ F
        --> ⊢ coulombHat G * ‖hat (fun x => ↑(ρ x)) G - hat (fun x => ↑(w x / cellVolume a)) G‖ ^ 2 = coulombHat G * ‖hat (fun x => ↑(ρ x)) G‖ ^ 2
        obtain rfl | h := eq_or_ne G 0
        --> hG : 0 ∈ F
        --> ⊢ coulombHat 0 * ‖hat (fun x => ↑(ρ x)) 0 - hat (fun x => ↑(w x / cellVolume a)) 0‖ ^ 2 = coulombHat 0 * ‖hat (fun x => ↑(ρ x)) 0‖ ^ 2
        · simp [coulombHat]
        --> h : G ≠ 0
        · simp [div_eq_inv_mul, hat_const_mul, hat_tiling ha hw (hF G hG) h]).trans_le (hH F hF)
  -- The layer of dipoles is a surface term, so it can afford the large weight `1 + ε⁻¹`.
  --> bulk : BulkLE (fun n => ∫ (q : Space) in Metric.closedBall 0 ε⁻¹, coulombHat q * ‖hat (fun x => ↑(ρ x)) q - hat (fun x => ↑(w x / cellVolume a)) q‖ ^ 2 * ‖structureFactor a (U n) (occupation a w (region e n)) q‖ ^ 2) (H * ((2 * π) ^ 3 / cellVolume a))
  let B := (1 + ε⁻¹) * (4 * π * r ^ 2)
  have surface := (BulkLE.cube (A * B)).add <| .of_tendsto <|
    ((tendsto_pairCount ha he hw hU 0).const_mul (-(A * B))).congr fun _ => mul_div_assoc' ..
  --> surface : BulkLE (fun n => A * B * ↑n ^ 3 + -(A * B) * pairCount (U n) (occupation a w (region e n)) 0) (A * B + -(A * B) * 1)
  refine (((BulkLE.cube (4 * π * ε ^ 2 * ((2 * π) ^ 3 * C))).add
    (bulk.const_mul (c := 1 + ε) (by positivity))).add surface).mono (fun n => ?_) (by simp)
  --> n : ℕ
  --> ⊢ … ≤ (4 * π * ε ^ 2 * ((2 * π) ^ 3 * C) * ↑n ^ 3 + (1 + ε) * ∫ (q : Space) in Metric.closedBall 0 ε⁻¹, coulombHat q * ‖hat (fun x => ↑(ρ x)) q - hat (fun x => ↑(w x / cellVolume a)) q‖ ^ 2 * ‖structureFactor a (U n) (occupation a w (region e n)) q‖ ^ 2) + (A * B * ↑n ^ 3 + -(A * B) * pairCount (U n) (occupation a w (region e n)) 0)
  have hΩ := isCompact_region e n
  --> hΩ : IsCompact (region e n)
  have count := sum_occupation_region ha he hw hU n
  --> count : ∑ m ∈ U n, occupation a w (region e n) m = ↑n ^ 3
  have layer := (hasZoneMean_fluctuation ha hw hΩ (hU n)).const_mul B
  --> layer : HasZoneMean a (fun q => B * ∫ (x : Space), ‖structureFactor a (U n) (inside a (region e n) x - occupation a w (region e n)) q‖ ^ 2 ∂shifts a w) (B * (∑ m ∈ U n, occupation a w (region e n) m - pairCount (U n) (occupation a w (region e n)) 0))
  have cells := (cont.fun_mul
    ((continuous_structureFactor a (U n) (occupation a w (region e n))).norm.fun_pow 2)).const_mul
    (1 + ε)
  -- Young's inequality separates the cells from that layer.
  --> cells : Continuous fun x => (1 + ε) * (coulombHat x * ‖hat (fun x => ↑(ρ x)) x - hat (fun x => ↑(w x / cellVolume a)) x‖ ^ 2 * ‖structureFactor a (U n) (occupation a w (region e n)) x‖ ^ 2)
  refine ((hρ.netCharge hΩ).integral_coulombHat_le hε (cells.fun_add layer.1) fun q => ?_).trans ?_
  --> q : Space
  --> ⊢ … ≤ (1 + ε) * (… * …) + B * ∫ (x : Space), ‖structureFactor a (U n) (inside a (region e n) x - occupation a w (region e n)) q‖ ^ 2 ∂shifts a w
  · have young (x y : ℂ) : ‖x‖ ^ 2 ≤ (1 + ε) * ‖y‖ ^ 2 + (1 + ε⁻¹) * ‖x - y‖ ^ 2 := by
      grw [norm_le_insert' x y]
      --> ⊢ (‖y‖ + ‖x - y‖) ^ 2 ≤ (1 + ε) * ‖y‖ ^ 2 + (1 + ε⁻¹) * ‖x - y‖ ^ 2
      linear_combination two_mul_le_add_mul_sq (a := ‖y‖) (b := ‖x - y‖) hε
    have := coulombHat_nonneg q
    --> this : 0 ≤ coulombHat q
    obtain rfl | hq := eq_or_ne q 0
    --> this : 0 ≤ coulombHat 0
    --> ⊢ coulombHat 0 * ‖hat … 0‖ ^ 2 ≤ (1 + ε) * (coulombHat 0 * ‖hat (fun x => ↑(ρ x)) 0 - hat (fun x => ↑(w x / cellVolume a)) 0‖ ^ 2 * ‖structureFactor a (U n) (occupation a w (region e n)) 0‖ ^ 2) + B * ∫ (x : Space), ‖structureFactor a (U n) … 0‖ ^ 2 ∂shifts a w
    · simp only [coulombHat, norm_zero, zero_pow two_ne_zero, div_zero, zero_mul]
      --> ⊢ 0 ≤ (1 + ε) * 0 + …
      positivity
    --> hq : q ≠ 0
    grw [(young _ _).trans (add_le_add le_rfl
        (mul_le_mul_of_nonneg_left (hat_netCharge_sub_le ha hw hΩ (hU n) hr hρ q) (by positivity))),
      norm_mul]
    --> ⊢ coulombHat q * ((1 + ε) * (… * …) ^ 2 + (1 + ε⁻¹) * ((‖q‖ * r) ^ 2 * …)) ≤ (1 + ε) * (coulombHat q * ‖hat (fun x => ↑(ρ x)) q - hat (fun x => ↑(w x / cellVolume a)) q‖ ^ 2 * ‖structureFactor a (U n) (occupation a w (region e n)) q‖ ^ 2) + B * ∫ (x : Space), ‖structureFactor a (U n) (inside a (region e n) x - occupation a w (region e n)) q‖ ^ 2 ∂shifts a w
    exact le_of_eq (by simp only [coulombHat, B]; /-> ⊢ 4 * π / ‖q‖ ^ 2 * … = (1 + ε) * (4 * π / ‖q‖ ^ 2 * … * …) + (1 + ε⁻¹) * (4 * π * r ^ 2) * … -/ field)
  · grw [integral_add (cells.continuousOn.integrableOn_compact hK)
        (layer.1.continuousOn.integrableOn_compact hK),
      hA _ _ layer fun _ => by positivity,
      hC _ _ _ hΩ (occupation_mem ha hw) (by rw [count, volume_real_region n (he ▸ ha), he]), count,
      integral_const_mul]
    exact le_of_eq (by ring)

end Limit

end Jellium.Crystal

end Jellium.Upper.Crystal.Electrostatics

section Jellium.Upper.Crystal.Orbitals

/-!
# Orbitals with kinks

The states of `Problem.lean` are smooth, but it is easier to compute with piecewise linear orbitals.
So an orbital here is only Lipschitz. Its mollifications and their gradients converge boundedly and
almost everywhere, and so do all matrix elements of the energy.
-/

open MeasureTheory Filter Topology Metric
open scoped Shortcuts ComplexConjugate Convolution

namespace Jellium.Crystal

variable {X ι 𝕜 : Type*} [MeasureSpace X] [MetricSpace X] [NormedField 𝕜] {φ χ : Space → ℂ}

/-- A Lipschitz function with compact support. -/
structure IsOrbital (φ : X → 𝕜) : Prop where
  lipschitz : ∃ C, LipschitzWith C φ
  hasCompactSupport : HasCompactSupport φ

/-- The functions `F n` are dominated by one charge, and tend to `f` almost everywhere. -/
structure Approximates (F : ℕ → X → ℂ) (f : X → ℂ) : Prop where
  measurable : ∀ n, Measurable (F n)
  dominated : ∃ g, IsCharge g ∧ ∀ n x, ‖F n x‖ ≤ ‖g x‖
  tendsto : ∀ᵐ x, Tendsto (F · x) atTop (𝓝 (f x))

/-- The transition density of two orbitals. -/
def transition (φ χ : Space → ℂ) (x : Space) : ℂ := conj (φ x) * χ x

/-- The derivative along the axis `k`. -/
noncomputable def partialDeriv (k : Fin 3) (φ : Space → ℂ) (x : Space) : ℂ :=
  lineDeriv ℝ φ x (EuclideanSpace.single k 1)

/-- The inner product of two orbitals. -/
noncomputable def overlap (φ χ : Space → ℂ) : ℂ := ∫ x, transition φ χ x

/-- The matrix element of the kinetic energy. -/
noncomputable def kineticElement (φ χ : Space → ℂ) : ℂ :=
  1 / 2 * ∑ k, overlap (partialDeriv k φ) (partialDeriv k χ)

theorem overlap_translate (R : Space) :
    overlap (fun x => φ (x - R)) (fun x => χ (x - R)) = overlap φ χ :=
  integral_sub_right_eq_self (transition φ χ) R

theorem kineticElement_translate (R : Space) :
    kineticElement (fun x => φ (x - R)) (fun x => χ (x - R)) = kineticElement φ χ := by
  have h (k φ) : partialDeriv k (fun x => φ (x - R)) = fun x => partialDeriv k φ (x - R) := by
    ext
    --> ⊢ partialDeriv k (fun x => φ (x - R)) x✝ = partialDeriv k φ (x✝ - R)
    simp only [partialDeriv, lineDeriv, add_sub_right_comm]
  simp only [kineticElement, h, overlap_translate]

theorem IsCharge.transition (hφ : IsCharge φ) (hχ : IsCharge χ) : IsCharge (transition φ χ) :=
  hφ.conjugate.mul hχ

namespace Approximates

/-- Dominated convergence, against a locally integrable potential. -/
theorem tendsto_integral [OpensMeasurableSpace X] [SecondCountableTopology X] {F : ℕ → X → ℂ}
    {f : X → ℂ} (hF : Approximates F f) {v : X → ℝ} (hv : LocallyIntegrable v) :
    Tendsto (fun n => ∫ x, v x * F n x) atTop (𝓝 (∫ x, v x * f x)) := by
  obtain ⟨g, hg, h⟩ := hF.dominated
  --> g : X → ℂ;  hg : IsCharge g;  h : ∀ (n : ℕ) (x : X), ‖F n x‖ ≤ ‖g x‖
  exact tendsto_integral_of_dominated_convergence _
    (fun n => (Complex.continuous_ofReal.comp_aestronglyMeasurable hv.aestronglyMeasurable).mul
      (hF.1 n).aestronglyMeasurable)
    (hg.integrable_mul hv).norm (fun n => .of_forall fun x => by grw [norm_mul, norm_mul, h])
    (hF.3.mono fun _ h => h.const_mul _)

variable {F G : ℕ → Space → ℂ} (hF : Approximates F φ) (hG : Approximates G χ)
include hF

theorem hasCompactSupport (n : ℕ) : HasCompactSupport (F n) := by
  obtain ⟨g, hg, h⟩ := hF.dominated
  --> g : Space → ℂ;  hg : IsCharge g;  h : ∀ (n : ℕ) (x : Space), ‖F n x‖ ≤ ‖g x‖
  exact hg.3.mono fun x hx h₀ => hx (by simpa [h₀] using h n x)

include hG

protected theorem transition :
    Approximates (fun n => transition (F n) (G n)) (transition φ χ) := by
  obtain ⟨⟨f, hf, h⟩, g, hg, h'⟩ := hF.dominated, hG.dominated
  --> f : Space → ℂ;  hf : IsCharge f;  h : ∀ (n : ℕ) (x : Space), ‖F n x‖ ≤ ‖f x‖;  g : Space → ℂ
  --> hg : IsCharge g;  h' : ∀ (n : ℕ) (x : Space), ‖G n x‖ ≤ ‖g x‖
  exact ⟨fun n => (Complex.continuous_conj.measurable.comp (hF.1 n)).mul (hG.1 n),
    ⟨_, hf.mul hg, fun n x => by grw [transition, norm_mul, norm_mul, RCLike.norm_conj, h, h']⟩,
    (hF.3.and hG.3).mono fun _ h => h.1.star.mul h.2⟩

theorem tendsto_overlap : Tendsto (fun n => overlap (F n) (G n)) atTop (𝓝 (overlap φ χ)) := by
  simpa [overlap] using (hF.transition hG).tendsto_integral (locallyIntegrable_const 1)

theorem tendsto_interaction {v : Space → ℝ} (hv : IsPotential v) :
    Tendsto (fun n => interaction v (F n) (G n)) atTop (𝓝 (interaction v φ χ)) := by
  obtain ⟨⟨f, hf, h⟩, g, hg, h'⟩ := hF.dominated, hG.dominated
  --> f : Space → ℂ;  hf : IsCharge f;  h : ∀ (n : ℕ) (x : Space), ‖F n x‖ ≤ ‖f x‖;  g : Space → ℂ
  --> hg : IsCharge g;  h' : ∀ (n : ℕ) (x : Space), ‖G n x‖ ≤ ‖g x‖
  refine tendsto_integral
    ⟨fun n => ((hF.1 n).comp measurable_fst).mul ((hG.1 n).comp measurable_snd),
      ⟨_, hf.tensor hg, fun n x => ?_⟩, ?_⟩ hv.pair
  --> n : ℕ;  x : Space × Space  ⊢ ‖(F n ∘ Prod.fst * G n ∘ Prod.snd) x‖ ≤ ‖f x.1 * g x.2‖
  · exact (norm_mul_le_of_le (h ..) (h' ..)).trans (norm_mul ..).ge
  --> ⊢ ∀ᵐ (x : Space × Space), Tendsto (fun x_1 => (F x_1 ∘ Prod.fst * G x_1 ∘ Prod.snd) x) atTop (𝓝 (φ x.1 * χ x.2))
  · filter_upwards [Measure.quasiMeasurePreserving_fst.ae hF.3,
      Measure.quasiMeasurePreserving_snd.ae hG.3] with p using Tendsto.mul

end Approximates

/-! ### Smoothing -/

/-- A smooth bump of radius `2 / (n + 1)`. -/
noncomputable def mollifier (n : ℕ) : ContDiffBump (0 : Space) :=
  ⟨1 / (n + 1), 2 * (1 / (n + 1)), by positivity, lt_two_mul_self (by positivity)⟩

/-- The convolution of `φ` with the normalised `mollifier`. -/
noncomputable def mollify (φ : Space → ℂ) (n : ℕ) : Space → ℂ := (mollifier n).normed volume ⋆ φ

theorem IsCharge.contDiff_mollify (h : IsCharge φ) (n : ℕ) : ContDiff ℝ (⊤ : ℕ∞) (mollify φ n) :=
  (mollifier n).hasCompactSupport_normed.contDiff_convolution_left _ (mollifier n).contDiff_normed
    h.integrable.locallyIntegrable

/-- Smoothing keeps the bound of a charge, and spreads it by a bounded distance. It converges almost
everywhere, by Lebesgue's differentiation theorem. -/
theorem IsCharge.approximates (h : IsCharge φ) : Approximates (mollify φ) φ := by
  obtain ⟨C, hC⟩ := h.bounded
  --> C : ℝ;  hC : ∀ (x : Space), ‖φ x‖ ≤ C
  refine ⟨fun n => (h.contDiff_mollify n).continuous.measurable,
    ⟨_, .indicator (h.3.cthickening (r := 2)) C, fun n x => ?_⟩,
    ContDiffBump.ae_convolution_tendsto_right_of_locallyIntegrable (K := 2) ?_
      (.of_forall fun _ => le_rfl) h.integrable.locallyIntegrable⟩
  --> n : ℕ;  x : Space  ⊢ ‖mollify φ n x‖ ≤ ‖(cthickening 2 (tsupport φ)).indicator (fun x => ↑C) x‖
  · rw [← dist_zero_right]
    --> ⊢ dist (mollify φ n x) 0 ≤ ‖(cthickening 2 (tsupport φ)).indicator (fun x => ↑C) x‖
    refine dist_convolution_le (norm_nonneg _) (mollifier n).support_normed_eq.le
      (mollifier n).nonneg_normed (mollifier n).integral_normed h.integrable.1 fun y hy => ?_
    --> y : Space;  hy : y ∈ ball x (mollifier n).rOut
    --> ⊢ dist (φ y) 0 ≤ ‖(cthickening 2 (tsupport φ)).indicator (fun x => ↑C) x‖
    by_cases h₀ : φ y = 0
    --> h₀ : φ y = 0
    · simp [h₀]
    --> h₀ : ¬φ y = 0
    have : dist x y ≤ 2 := (mem_ball'.1 hy).le.trans
      (mul_le_of_le_one_right zero_le_two (div_le_self zero_le_one (by simp)))
    simpa [mem_cthickening_of_dist_le x y 2 _ (subset_tsupport φ h₀) this] using
      (hC y).trans (le_abs_self C)
  --> ⊢ Tendsto (fun i => (mollifier i).rOut) atTop (𝓝 0)
  · simpa [mollifier] using tendsto_one_div_add_atTop_nhds_zero_nat.const_mul (2 : ℝ)

namespace IsOrbital

theorem of_contDiff (h : ContDiff ℝ (⊤ : ℕ∞) φ) (hs : HasCompactSupport φ) : IsOrbital φ :=
  ⟨h.lipschitzWith_of_hasCompactSupport hs (by simp), hs⟩

omit [MeasureSpace X] in
theorem continuous {φ : X → 𝕜} (h : IsOrbital φ) : Continuous φ := h.1.choose_spec.continuous

omit [MeasureSpace X] in
theorem sum {φ : ι → X → 𝕜} (h : ∀ i, IsOrbital (φ i)) (s : Finset ι) (c : ι → 𝕜) :
    IsOrbital fun x => ∑ i ∈ s, c i * φ i x := by
  rw [← Finset.sum_fn]
  --> ⊢ IsOrbital (∑ c_1 ∈ s, fun x => c c_1 * φ c_1 x)
  exact s.sum_induction _ IsOrbital (fun _ _ ⟨⟨_, f⟩, hf⟩ ⟨⟨_, g⟩, hg⟩ => ⟨⟨_, f.add g⟩, hf.add hg⟩)
    ⟨⟨_, .const 0⟩, .zero⟩ fun i _ =>
      ⟨⟨_, (lipschitzWith_smul (c i)).comp (h i).1.choose_spec⟩, (h i).2.mul_left⟩

variable (h : IsOrbital φ)
include h

theorem isCharge : IsCharge φ := .of_continuous h.continuous h.2

theorem comp_sub (R : Space) : IsOrbital fun x => φ (x - R) :=
  ⟨⟨_, h.1.choose_spec.comp (IsometryEquiv.subRight R).isometry.lipschitzWith⟩,
    (h.isCharge.comp_sub R).3⟩

theorem isCharge_partialDeriv (k : Fin 3) : IsCharge (partialDeriv k φ) :=
  ⟨measurable_lineDeriv h.continuous,
    ⟨_, fun _ => norm_lineDeriv_le_of_lipschitz ℝ h.1.choose_spec⟩,
    .intro h.2 fun _ hx => ((HasFDerivAt.of_notMem_tsupport ℝ hx).hasLineDerivAt _).lineDeriv⟩

/-- Rademacher's theorem. -/
theorem ae_hasLineDerivAt (k : Fin 3) :
    ∀ᵐ x, HasLineDerivAt ℝ φ (partialDeriv k φ x) x (EuclideanSpace.single k 1) :=
  h.1.choose_spec.ae_differentiableAt.mono fun _ h => h.lineDifferentiableAt.hasLineDerivAt

/-- Smoothing commutes with differentiation, even for an orbital with kinks. -/
theorem partialDeriv_mollify (k : Fin 3) (n : ℕ) :
    partialDeriv k (mollify φ n) = mollify (partialDeriv k φ) n := by
  obtain ⟨C, hC⟩ := h.lipschitz
  --> C : NNReal;  hC : LipschitzWith C φ
  have hi {f : Space → ℂ} (hf : IsCharge f) :=
    ((mollifier n).hasCompactSupport_normed (μ := volume)).convolutionExists_left (.lsmul ℝ ℝ)
      (mollifier n).continuous_normed hf.integrable.locallyIntegrable
  --> hi : ∀ {f : Space → ℂ}, IsCharge f → ConvolutionExists ((mollifier n).normed volume) f (ContinuousLinearMap.lsmul ℝ ℝ) volume
  ext x
  --> x : Space  ⊢ partialDeriv k (mollify φ n) x = mollify (partialDeriv k φ) n x
  refine (hasDerivAt_integral_of_dominated_loc_of_lip univ_mem
    (.of_forall fun _ => (hi h.isCharge _).1) (hi h.isCharge _) (hi (h.isCharge_partialDeriv k) x).1
    (.of_forall fun y => .of_dist_le_mul fun s _ t _ => ?_)
    ((mollifier n).integrable_normed.mul_const C) ?_).2.deriv
  --> y : Space;  s : ℝ;  x✝¹ : s ∈ Set.univ;  t : ℝ;  x✝ : t ∈ Set.univ
  --> ⊢ dist (((ContinuousLinearMap.lsmul ℝ ℝ) ((mollifier n).normed volume y)) (φ (x + s • EuclideanSpace.single k 1 - y))) (((ContinuousLinearMap.lsmul ℝ ℝ) ((mollifier n).normed volume y)) (φ (x + t • EuclideanSpace.single k 1 - y))) ≤ ↑(Real.nnabs ((mollifier n).normed volume y * ↑C)) * dist s t
  · grw [ContinuousLinearMap.lsmul_apply, ContinuousLinearMap.lsmul_apply, dist_smul_le,
      hC.dist_le_mul]
    --> ⊢ ‖(mollifier n).normed volume y‖ * (↑C * dist … …) ≤ …
    simp [dist_eq_norm, ← sub_smul, norm_smul, mul_assoc]
  --> ⊢ ∀ᵐ (a : Space), HasDerivAt (fun x_1 => ((ContinuousLinearMap.lsmul ℝ ℝ) ((mollifier n).normed volume a)) (φ (x + x_1 • EuclideanSpace.single k 1 - a))) (((ContinuousLinearMap.lsmul ℝ ℝ) ((mollifier n).normed volume a)) (partialDeriv k φ (x - a))) 0
  · filter_upwards [(quasiMeasurePreserving_sub_left volume x).ae (h.ae_hasLineDerivAt k)] with y hy
    --> y : Space;  hy : HasLineDerivAt ℝ φ (partialDeriv k φ (x - y)) (x - y) (EuclideanSpace.single k 1)
    --> ⊢ HasDerivAt (fun x_1 => ((ContinuousLinearMap.lsmul ℝ ℝ) ((mollifier n).normed volume y)) (φ (x + x_1 • EuclideanSpace.single k 1 - y))) (((ContinuousLinearMap.lsmul ℝ ℝ) ((mollifier n).normed volume y)) (partialDeriv k φ (x - y))) 0
    simp only [add_sub_right_comm]
    --> ⊢ HasDerivAt (fun x_1 => … (φ (x - y + x_1 • EuclideanSpace.single k 1))) … 0
    exact HasDerivAt.const_smul ((mollifier n).normed volume y) hy

/-- The kinetic energy of the smoothed orbitals converges. -/
theorem tendsto_kineticElement (h' : IsOrbital χ) :
    Tendsto (fun n => kineticElement (mollify φ n) (mollify χ n)) atTop
      (𝓝 (kineticElement φ χ)) := by
  simp only [kineticElement, h.partialDeriv_mollify, h'.partialDeriv_mollify]
  --> ⊢ Tendsto (fun n => 1 / 2 * ∑ x, overlap (mollify (partialDeriv x φ) n) (mollify (partialDeriv x χ) n)) atTop (𝓝 (1 / 2 * ∑ k, overlap (partialDeriv k φ) (partialDeriv k χ)))
  exact (tendsto_finsetSum _ fun k _ => (h.isCharge_partialDeriv k).approximates.tendsto_overlap
    (h'.isCharge_partialDeriv k).approximates).const_mul _

end IsOrbital

end Jellium.Crystal

end Jellium.Upper.Crystal.Orbitals

section Jellium.Upper.Crystal.States

/-!
# States of a lattice of distinguishable particles

Each site carries a particle with finitely many levels. A state of the infinite lattice is a
consistent family of density matrices, one for each finite set of sites.

In a *weighted graph state*, the particles start in a product state, and then each bond multiplies
the wave function by a phase that depends on the levels at its two ends. The phases commute, and
those between two sites that are traced out cancel. So each such site can be traced out by itself,
and all density matrices are explicit products, however strong the entanglement.

The main statements are `WeightedGraph.state`, which constructs it, and
`WeightedGraph.oneSite_apply` and `WeightedGraph.twoSites_apply`.
-/

open Finset Function Complex
open scoped Shortcuts ComplexConjugate ComplexOrder Kronecker Pointwise

namespace Jellium.Crystal

variable {G κ α ι : Type} [AddCommGroup G] [Fintype κ] [Fintype α] [Fintype ι]

variable (G κ) in
/-- A translation-invariant state of particles with the levels `κ` on the sites `G`. -/
structure LatticeState where
  /-- The density matrix of the sites `x`. Its first index belongs to the bra. -/
  matrix {ι : Type} [Fintype ι] (x : ι → G) : Matrix (ι → κ) (ι → κ) ℂ
  posSemidef {ι : Type} [Fintype ι] (x : ι → G) : (matrix x).PosSemidef
  /-- The state is normalised. -/
  empty (x : Fin 0 → G) (s t : Fin 0 → κ) : matrix x s t = 1
  translate {ι : Type} [Fintype ι] (x : ι → G) (R : G) : matrix (x · - R) = matrix x
  /-- The order of the sites doesn't matter. -/
  relabel {α ι : Type} [Fintype α] [Fintype ι] (q : α ≃ ι) (x : ι → G) (s t : ι → κ) :
    matrix (x ∘ q) (s ∘ q) (t ∘ q) = matrix x s t
  /-- Tracing out the sites `z` leaves the density matrix of the sites `x`. -/
  trace {α ι : Type} [Fintype α] [Fintype ι] [DecidableEq α] {x : ι → G} {z : α → G}
    (h : Injective (Sum.elim x z)) (s t : ι → κ) :
    ∑ u, matrix (Sum.elim x z) (Sum.elim s u) (Sum.elim t u) = matrix x s t

variable (G κ) in
/-- The data of a weighted graph state. -/
structure WeightedGraph where
  /-- The initial wave function of each particle. -/
  amplitude : κ → ℝ
  /-- The phase for two particles with a given separation, in given levels. -/
  angle : G → κ → κ → ℝ
  sum_sq : ∑ s, amplitude s ^ 2 = 1
  /-- Each site has finitely many bonds. -/
  finite : (support angle).Finite
  angle_zero : angle 0 = 0
  /-- A bond looks the same from both its ends. -/
  angle_neg (R : G) (s t : κ) : angle (-R) t s = angle R s t

/-! ### Means of operators -/

/-- The mean of the operator with the matrix elements `O`, for the density matrix `M`. -/
def mean (M : Matrix α α ℂ) (O : α → α → ℂ) : ℂ := ∑ a, ∑ b, M a b * O a b

section Mean

variable {M : Matrix α α ℂ} {O P : α → α → ℂ}

theorem mean_add : mean M (fun a b => O a b + P a b) = mean M O + mean M P := by
  simp only [mean, mul_add, sum_add_distrib]

theorem mean_sub : mean M (fun a b => O a b - P a b) = mean M O - mean M P := by
  simp only [mean, mul_sub, sum_sub_distrib]

theorem mean_const_mul (c : ℂ) : mean M (fun a b => c * O a b) = c * mean M O := by
  simp only [mean, mul_sum, mul_left_comm]

theorem mean_sum {β : Type*} (s : Finset β) (O : β → α → α → ℂ) :
    mean M (fun a b => ∑ i ∈ s, O i a b) = ∑ i ∈ s, mean M (O i) := by
  simp only [mean, mul_sum, sum_comm (t := s)]

theorem mean_equiv (q : ι ≃ α) : mean (M.submatrix q q) (fun a b => O (q a) (q b)) = mean M O :=
  Fintype.sum_equiv q _ _ fun _ => Fintype.sum_equiv q _ _ fun _ => rfl

/-- A density matrix is a mixture of pure states. So a mean is nonnegative if it is so in every pure
state. -/
theorem mean_nonneg (hM : M.PosSemidef)
    (h : ∀ c : α → ℂ, 0 ≤ (mean (.of fun a b => conj (c a) * c b) O).re) : 0 ≤ (mean M O).re := by
  obtain ⟨m, v, rfl⟩ := Matrix.posSemidef_iff_eq_sum_vecMulVec.1 hM
  --> m : ℕ;  v : Fin m → α → ℂ;  hM : (∑ i, Matrix.vecMulVec (v i) (star (v i))).PosSemidef
  --> ⊢ 0 ≤ (mean (∑ i, Matrix.vecMulVec (v i) (star (v i))) O).re
  simp only [mean, Matrix.sum_apply, sum_mul, sum_comm (t := (univ : Finset (Fin m)))]
  --> ⊢ 0 ≤ (∑ y, ∑ x, ∑ x_1, Matrix.vecMulVec (v y) (star (v y)) x x_1 * O x x_1).re
  rw [re_sum]
  --> ⊢ 0 ≤ ∑ i, (∑ x, ∑ x_1, Matrix.vecMulVec (v i) (star (v i)) x x_1 * O x x_1).re
  exact sum_nonneg fun i _ => by simpa [mean, Matrix.vecMulVec_apply] using h (star (v i))

theorem mean_pure (c u v : α → ℂ) :
    mean (.of fun a b => conj (c a) * c b) (fun a b => conj (u a) * v b) =
      conj (∑ a, c a * u a) * ∑ b, c b * v b := by
  simp only [mean, map_sum, sum_mul_sum, map_mul, mul_mul_mul_comm, Matrix.of_apply]

end Mean

/-- The sites listed by `y`, and the others. -/
noncomputable def splitSites [DecidableEq ι] {y : α → ι} {I : Finset ι} (hy : Injective y)
    (h : ∀ k, k ∈ I ↔ ∃ a, k = y a) : α ⊕ ↥Iᶜ ≃ ι :=
  .ofBijective (Sum.elim y (↑))
    ⟨hy.sumElim Subtype.val_injective fun a k e => mem_compl.1 k.2 ((h k).2 ⟨a, e.symm⟩),
      fun k => by simp [eq_comm, ← h, em]⟩

/-- The matrix of the identity on the sites outside `I`. -/
def agree [DecidableEq ι] [DecidableEq κ] (I : Finset ι) (s t : ι → κ) : ℂ :=
  if ∀ k ∉ I, s k = t k then 1 else 0

namespace LatticeState

variable (ω : LatticeState G κ)

/-- The density matrix of one site. -/
def oneSite : Matrix κ κ ℂ := (ω.matrix ![0]).submatrix (![·]) (![·])

/-- The density matrix of two sites with the separation `R`. -/
def twoSites (R : G) : Matrix (κ × κ) (κ × κ) ℂ :=
  (ω.matrix ![0, R]).submatrix (fun s => ![s.1, s.2]) fun s => ![s.1, s.2]

theorem posSemidef_oneSite : ω.oneSite.PosSemidef := (ω.posSemidef _).submatrix _

theorem posSemidef_twoSites (R : G) : (ω.twoSites R).PosSemidef := (ω.posSemidef _).submatrix _

theorem twoSites_neg (R : G) : ω.twoSites (-R) = (ω.twoSites R).submatrix .swap .swap := by
  ext s t
  --> s t : κ × κ  ⊢ ω.twoSites (-R) s t = (ω.twoSites R).submatrix Prod.swap Prod.swap s t
  simp only [twoSites, Matrix.submatrix_apply]
  --> ⊢ ω.matrix ![0, -R] ![s.1, s.2] ![t.1, t.2] = ω.matrix ![0, R] ![s.swap.1, s.swap.2] ![t.swap.1, t.swap.2]
  rw [← ω.translate ![0, R] R, ← ω.relabel (.swap 0 1)]
  --> ⊢ ω.matrix (![0, -R] ∘ ⇑(Equiv.swap 0 1)) (![s.1, s.2] ∘ ⇑(Equiv.swap 0 1)) (![t.1, t.2] ∘ ⇑(Equiv.swap 0 1)) = ω.matrix (fun x => ![0, R] x - R) ![s.swap.1, s.swap.2] ![t.swap.1, t.swap.2]
  congr 1 <;> simp [funext_iff]

variable [DecidableEq ι] [DecidableEq κ] {x : ι → G} (hx : Injective x)
include hx

/-- The mean of an operator that acts only on the sites `y`. -/
theorem mean_mul_agree [DecidableEq α] {y : α → ι} {I : Finset ι} (hy : Injective y)
    (h : ∀ k, k ∈ I ↔ ∃ a, k = y a) (O : (α → κ) → (α → κ) → ℂ) :
    mean (ω.matrix x) (fun s t => O (s ∘ y) (t ∘ y) * agree I s t) = mean (ω.matrix (x ∘ y)) O := by
  let q := splitSites hy h
  have split {β : Type} (f : ι → β) : f ∘ q = Sum.elim (f ∘ y) (f ∘ (↑)) := Sum.comp_elim ..
  trans mean
    (.of fun s t : (α → κ) × (↥Iᶜ → κ) => ω.matrix (x ∘ q) (Sum.elim s.1 s.2) (Sum.elim t.1 t.2))
    fun s t => if s.2 = t.2 then O s.1 t.1 else 0
  --> ⊢ … = mean (Matrix.of fun s t => ω.matrix (x ∘ ⇑q) (Sum.elim s.1 s.2) (Sum.elim t.1 t.2)) fun s t => if s.2 = t.2 then O s.1 t.1 else 0
  · rw [← mean_equiv ((q.symm.arrowCongr (.refl κ)).trans (Equiv.sumArrowEquivProdArrow ..))]
    refine sum_congr rfl fun s _ => sum_congr rfl fun t _ => ?_
    --> s : ι → κ;  x✝¹ : s ∈ univ;  t : ι → κ;  x✝ : t ∈ univ  ⊢ (long)
    simp only [← ω.relabel q x, split s, split t, agree, mul_boole]
    have others (k) : q (.inr k) = k := rfl
    exact congrArg _ (if_congr (by simp [funext_iff, others]) rfl rfl)
  --> ⊢ (mean (Matrix.of fun s t => ω.matrix (x ∘ ⇑q) (Sum.elim s.1 s.2) (Sum.elim t.1 t.2)) fun s t => if s.2 = t.2 then O s.1 t.1 else 0) = mean (ω.matrix (x ∘ y)) O
  · simp only [mean, ← ω.trace (split x ▸ hx.comp q.injective), ← split x, sum_mul,
      Fintype.sum_prod_type, mul_ite, mul_zero, Fintype.sum_ite_eq]
    --> ⊢ ∑ x_1, ∑ x_2, ∑ x_3, Matrix.of (fun s t => …) (x_1, x_2) (x_3, x_2) * O x_1 x_3 = ∑ x_1, ∑ x_2, ∑ i, ω.matrix (x ∘ ⇑q) (Sum.elim x_1 i) (Sum.elim x_2 i) * O x_1 x_2
    exact sum_congr rfl fun _ _ => sum_comm

theorem mean_agree_empty : mean (ω.matrix x) (agree ∅) = 1 := by
  simpa [mean, ω.empty] using
    ω.mean_mul_agree hx (I := ∅) (injective_of_subsingleton ![]) (by simp) 1

/-- The mean of an operator on one site. -/
theorem mean_agree_singleton (i : ι) (O : κ → κ → ℂ) :
    mean (ω.matrix x) (fun s t => O (s i) (t i) * agree {i} s t) = mean ω.oneSite O := by
  refine (ω.mean_mul_agree hx (injective_of_subsingleton ![i]) (by simp)
    fun s t => O (s 0) (t 0)).trans ?_
  --> ⊢ (mean (ω.matrix (x ∘ ![i])) fun s t => O (s 0) (t 0)) = mean ω.oneSite O
  rw [← ω.translate _ (x i), ← mean_equiv (Equiv.funUnique _ κ).symm, oneSite]
  --> ⊢ (mean ((ω.matrix fun x_1 => (x ∘ ![i]) x_1 - x i).submatrix ⇑(Equiv.funUnique (Fin (Nat.succ 0)) κ).symm ⇑(Equiv.funUnique (Fin (Nat.succ 0)) κ).symm) fun a b => O ((Equiv.funUnique (Fin (Nat.succ 0)) κ).symm a 0) ((Equiv.funUnique (Fin (Nat.succ 0)) κ).symm b 0)) = mean ((ω.matrix ![0]).submatrix (fun x => ![x]) fun x => ![x]) O
  congr 2 <;> [congr 1; skip; skip] <;> simp [funext_iff]

/-- The mean of an operator on two sites. -/
theorem mean_agree_pair {i j : ι} (h : i ≠ j) (O : κ × κ → κ × κ → ℂ) :
    mean (ω.matrix x) (fun s t => O (s i, s j) (t i, t j) * agree {i, j} s t) =
      mean (ω.twoSites (x j - x i)) O := by
  refine (ω.mean_mul_agree hx (Matrix.injective_pair_iff_ne.2 h) (by simp)
    fun s t => O (s 0, s 1) (t 0, t 1)).trans ?_
  --> ⊢ (mean (ω.matrix (x ∘ ![i, j])) fun s t => O (s 0, s 1) (t 0, t 1)) = mean (ω.twoSites (x j - x i)) O
  rw [← ω.translate _ (x i), ← mean_equiv (finTwoArrowEquiv κ).symm, twoSites]
  --> ⊢ (mean ((ω.matrix fun x_1 => (x ∘ ![i, j]) x_1 - x i).submatrix ⇑(finTwoArrowEquiv κ).symm ⇑(finTwoArrowEquiv κ).symm) fun a b => O ((finTwoArrowEquiv κ).symm a 0, (finTwoArrowEquiv κ).symm a 1) ((finTwoArrowEquiv κ).symm b 0, (finTwoArrowEquiv κ).symm b 1)) = mean ((ω.matrix ![0, x j - x i]).submatrix (fun s => ![s.1, s.2]) fun s => ![s.1, s.2]) O
  congr 3
  --> ⊢ (fun x_1 => (x ∘ ![i, j]) x_1 - x i) = ![0, x j - x i]
  simp [funext_iff]

omit hx in
/-- The density matrix of a site has the trace 1. -/
theorem mean_oneSite : mean ω.oneSite (fun s t => if s = t then 1 else 0) = 1 := by
  have h := injective_of_subsingleton ![(0 : G)]
  --> h : Injective ![0]
  rw [← ω.mean_agree_singleton h 0]
  --> ⊢ (mean (ω.matrix ![0]) fun s t => (if s 0 = t 0 then 1 else 0) * agree {0} s t) = 1
  convert ω.mean_agree_empty h
  --> x✝¹ x✝ : Fin (Nat.succ 0) → κ  ⊢ (if x✝¹ 0 = x✝ 0 then 1 else 0) * agree {0} x✝¹ x✝ = agree ∅ x✝¹ x✝
  simp [agree]

end LatticeState

namespace WeightedGraph

variable (g : WeightedGraph G κ) (x : ι → G)

/-! ### Weighted graph states -/

/-- The wave function that the sites `x` would have by themselves. -/
noncomputable def wave (s : ι → κ) : ℂ :=
  (∏ i, g.amplitude (s i)) * exp (((∑ i, ∑ j, g.angle (x j - x i) (s i) (s j)) / 2 : ℝ) * I)

/-- The wave function of the site `m`, given the levels `s` of the sites `x`. -/
noncomputable def neighbour (m : G) (s : ι → κ) (u : κ) : ℂ :=
  g.amplitude u * exp ((∑ i, g.angle (m - x i) (s i) u : ℝ) * I)

/-- The factor from tracing out the site `m`. -/
noncomputable def dephasing (m : G) (s t : ι → κ) : ℂ :=
  ∑ u, conj (g.neighbour x m s u) * g.neighbour x m t u

/-- The density matrix of the sites `x`. -/
noncomputable def matrix : Matrix (ι → κ) (ι → κ) ℂ :=
  .of fun s t => conj (g.wave x s) * g.wave x t * ∏ᶠ m ∈ (Set.range x)ᶜ, g.dephasing x m s t

theorem conj_polar_mul (a b α β : ℝ) :
    conj (a * exp (α * I)) * (b * exp (β * I)) = a * b * exp ((β - α : ℝ) * I) := by
  rw [map_mul, ← exp_conj, mul_mul_mul_comm, ← exp_add]
  --> ⊢ (starRingEnd ℂ) ↑a * ↑b * cexp ((starRingEnd ℂ) (↑α * I) + ↑β * I) = ↑a * ↑b * cexp (↑(β - α) * I)
  simp [sub_mul, neg_add_eq_sub]

theorem sum_mul_self : ∑ u, (g.amplitude u : ℂ) * g.amplitude u = 1 := by
  simpa [sq] using congrArg ofReal g.sum_sq

/-- Only the neighbours of the sites `x` affect their density matrix. -/
theorem mulSupport_dephasing (s t : ι → κ) :
    mulSupport (g.dephasing x · s t) ⊆ support g.angle + Set.range x := by
  refine mulSupport_subset_iff'.2 fun m hm => ?_
  --> m : G;  hm : m ∉ support g.angle + Set.range x  ⊢ g.dephasing x m s t = 1
  have h (i) : g.angle (m - x i) = 0 := by_contra fun h => hm ⟨_, h, _, ⟨i, rfl⟩, sub_add_cancel ..⟩
  simp [dephasing, neighbour, h, sum_mul_self]

theorem finite_dephasing (s t : ι → κ) : (mulSupport (g.dephasing x · s t)).Finite :=
  (g.finite.add (Set.finite_range x)).subset (g.mulSupport_dephasing x s t)

/-- The density matrix is positive by Schur's product theorem, since each factor is a Gram
matrix. -/
theorem posSemidef_matrix : (g.matrix x).PosSemidef := by
  have h (s t) := finprod_mem_eq_prod_of_subset (g.dephasing x · s t) (s := (Set.range x)ᶜ)
    (t := ((g.finite.add (Set.finite_range x)).inter_of_right (Set.range x)ᶜ).toFinset)
    (by grw [g.mulSupport_dephasing, Set.Finite.coe_toFinset]) (by simp)
  --> h : ∀ (s t : ι → κ), ∏ᶠ (i : G) (_ : i ∈ (Set.range x)ᶜ), g.dephasing x i s t = ∏ i ∈ ⋯.toFinset, g.dephasing x i s t
  have pure (v : (ι → κ) → ℂ) : (Matrix.of fun s t => conj (v s) * v t).PosSemidef :=
    Matrix.posSemidef_vecMulVec_star_self v
  simp only [matrix, h, ← Finset.prod_apply]
  --> ⊢ (Matrix.of fun s t => (starRingEnd ℂ) (g.wave x s) * g.wave x t * (∏ c ∈ ⋯.toFinset, g.dephasing x c) s t).PosSemidef
  exact (pure _).hadamard (prod_induction (g.dephasing x) (Matrix.of · |>.PosSemidef)
    (fun _ _ h h' => h.hadamard h') (by simpa [Pi.one_def] using pure 1) fun m _ =>
      Matrix.posSemidef_conjTranspose_mul_self (.of fun u s => g.neighbour x m s u))

theorem matrix_translate (R : G) : g.matrix (x · - R) = g.matrix x := by
  ext s t
  --> s t : ι → κ  ⊢ g.matrix (fun x_1 => x x_1 - R) s t = g.matrix x s t
  simp only [matrix, Matrix.of_apply]
  --> ⊢ (starRingEnd ℂ) (g.wave (fun x_1 => x x_1 - R) s) * g.wave (fun x_1 => x x_1 - R) t * ∏ᶠ (m : G) (_ : m ∈ (Set.range fun x_1 => x x_1 - R)ᶜ), g.dephasing (fun x_1 => x x_1 - R) m s t = (starRingEnd ℂ) (g.wave x s) * g.wave x t * ∏ᶠ (m : G) (_ : m ∈ (Set.range x)ᶜ), g.dephasing x m s t
  rw [← finprod_comp_equiv (.subRight R)]
  --> ⊢ … * ∏ᶠ (i : G) (_ : (Equiv.subRight R) i ∈ (Set.range fun x_1 => x x_1 - R)ᶜ), g.dephasing (fun x_1 => x x_1 - R) ((Equiv.subRight R) i) s t = …
  simp [wave, dephasing, neighbour]

/-- The family is consistent: tracing out the sites `z` leaves the matrix of the sites `x`. -/
theorem sum_matrix [DecidableEq α] {z : α → G} (h : Injective (Sum.elim x z)) (s t : ι → κ) :
    ∑ u, g.matrix (Sum.elim x z) (Sum.elim s u) (Sum.elim t u) = g.matrix x s t := by
  have hz : Set.range z ⊆ (Set.range x)ᶜ := by
    rintro _ ⟨a, rfl⟩ ⟨i, e⟩
    --> a : α;  i : ι;  e : x i = z a  ⊢ False
    cases @h (.inl i) (.inr a) e
  simp only [matrix, Matrix.of_apply]
  --> ⊢ ∑ u, (starRingEnd ℂ) (g.wave (Sum.elim x z) (Sum.elim s u)) * g.wave (Sum.elim x z) (Sum.elim t u) * ∏ᶠ (m : G) (_ : m ∈ (Set.range (Sum.elim x z))ᶜ), g.dephasing (Sum.elim x z) m (Sum.elim s u) (Sum.elim t u) = (starRingEnd ℂ) (g.wave x s) * g.wave x t * ∏ᶠ (m : G) (_ : m ∈ (Set.range x)ᶜ), g.dephasing x m s t
  rw [← finprod_mem_mul_sdiff' hz ((g.finite_dephasing x s t).inter_of_right _), ← mul_assoc,
    finprod_mem_range (g := z) (h.comp Sum.inr_injective), finprod_eq_prod_of_fintype]
  --> ⊢ … = (… * ∏ i, g.dephasing x (z i) s t) * ∏ᶠ (i : G) (_ : i ∈ (Set.range x)ᶜ \ Set.range z), g.dephasing x i s t
  unfold dephasing
  --> ⊢ ∑ u, … * ∏ᶠ (m : G) (_ : m ∈ (Set.range (Sum.elim x z))ᶜ), ∑ u_1, (starRingEnd ℂ) (g.neighbour (Sum.elim x z) m (Sum.elim s u) u_1) * g.neighbour (Sum.elim x z) m (Sum.elim t u) u_1 = (… * ∏ i, ∑ u, (starRingEnd ℂ) (g.neighbour x (z i) s u) * g.neighbour x (z i) t u) * ∏ᶠ (i : G) (_ : i ∈ (Set.range x)ᶜ \ Set.range z), ∑ u, (starRingEnd ℂ) (g.neighbour x i s u) * g.neighbour x i t u
  rw [Fintype.prod_sum, mul_sum, sum_mul]
  --> ⊢ … = ∑ i, (… * ∏ i_1, (starRingEnd ℂ) (g.neighbour x (z i_1) s (i i_1)) * g.neighbour x (z i_1) t (i i_1)) * …
  refine sum_congr rfl fun u _ => congrArg₂ _ ?_ ?_
  --> u : α → κ;  x✝ : u ∈ univ
  --> ⊢ … = … * ∏ i, (starRingEnd ℂ) (g.neighbour x (z i) s (u i)) * g.neighbour x (z i) t (u i)
  · have flip (i a v w) : g.angle (x i - z a) v w = g.angle (z a - x i) w v := by
      rw [← neg_sub, g.angle_neg]
    simp only [wave, neighbour, conj_polar_mul]
    simp only [Fintype.sum_sum_type, Fintype.prod_sum_type, Sum.elim_inl, Sum.elim_inr, flip,
      sum_add_distrib, prod_mul_distrib, ← exp_sum, ← sum_mul, ← ofReal_sum, sum_sub_distrib,
      sum_comm (s := (univ : Finset ι)) (t := (univ : Finset α))]
    rw [mul_mul_mul_comm _ (exp _), ← exp_add]
    push_cast
    ring_nf
  --> u : α → κ;  x✝ : u ∈ univ
  --> ⊢ ∏ᶠ (m : G) (_ : m ∈ (Set.range (Sum.elim x z))ᶜ), ∑ u_1, (starRingEnd ℂ) (g.neighbour (Sum.elim x z) m (Sum.elim s u) u_1) * g.neighbour (Sum.elim x z) m (Sum.elim t u) u_1 = ∏ᶠ (i : G) (_ : i ∈ (Set.range x)ᶜ \ Set.range z), ∑ u, (starRingEnd ℂ) (g.neighbour x i s u) * g.neighbour x i t u
  · simp only [neighbour, conj_polar_mul, Fintype.sum_sum_type, Sum.elim_inl, Sum.elim_inr,
      add_sub_add_right_eq_sub, Set.Sum.elim_range, Set.compl_union, Set.sdiff_eq]

/-- **The weighted graph state** of the infinite lattice. -/
noncomputable def state : LatticeState G κ where
  matrix := g.matrix
  posSemidef := g.posSemidef_matrix
  empty x s t := by simp [matrix, wave, dephasing, neighbour, sum_mul_self]
  translate := g.matrix_translate
  relabel q x s t := by
    --> ⊢ g.matrix (x ∘ ⇑q) (s ∘ ⇑q) (t ∘ ⇑q) = g.matrix x s t
    simp only [matrix, wave, dephasing, neighbour, Matrix.of_apply, ← q.sum_comp, ← q.prod_comp,
      EquivLike.range_comp, comp_apply]
  trace := g.sum_matrix _

/-! ### The density matrices of one and two sites -/

/-- The phase by which a neighbour at `m`, in the level `u`, turns the coherence of `s` and `t`. -/
noncomputable def turn (m : G) (s t u : κ) : ℂ := exp ((g.angle m t u - g.angle m s u : ℝ) * I)

/-- The mean of the `turn`, over the levels of the neighbour. -/
noncomputable def damping (m : G) (s t : κ) : ℂ := ∑ u, g.amplitude u ^ 2 * g.turn m s t u

/-- The turn, divided by its mean. -/
noncomputable def twist (m : G) (s t u : κ) : ℂ := g.turn m s t u / g.damping m s t

/-- The correlation of two sites through a neighbour that they share, at `m` and `n` from them. -/
noncomputable def shared (m n : G) (s t : κ × κ) : ℂ :=
  ∑ u, g.amplitude u * g.twist m s.1 t.1 u * (g.amplitude u * g.twist n s.2 t.2 u)

variable {m n R : G}

theorem dephasing_eq (s t : ι → κ) :
    g.dephasing x m s t = ∑ u, g.amplitude u ^ 2 * ∏ i, g.turn (m - x i) (s i) (t i) u := by
  simp only [dephasing, neighbour, conj_polar_mul, turn, ← exp_sum, ← sum_mul, ← ofReal_sum,
    sum_sub_distrib, sq]

theorem turn_eq_one (h : g.angle m = 0) (s t u : κ) : g.turn m s t u = 1 := by simp [turn, h]

theorem damping_eq_one (h : g.angle m = 0) (s t : κ) : g.damping m s t = 1 := by
  simp [damping, g.turn_eq_one h, sq, sum_mul_self]

/-- Each neighbour damps the coherence of a site. -/
theorem oneSite_apply (s t : κ) :
    g.state.oneSite s t = g.amplitude s * g.amplitude t * ∏ᶠ m, g.damping m s t := by
  simp only [LatticeState.oneSite, state, matrix, Matrix.submatrix_apply, Matrix.of_apply]
  --> ⊢ (starRingEnd ℂ) (g.wave ![0] ![s]) * g.wave ![0] ![t] * ∏ᶠ (m : G) (_ : m ∈ (Set.range ![0])ᶜ), g.dephasing ![0] m ![s] ![t] = …
  refine congrArg₂ _ (by simp [wave, g.angle_zero]) (finprod_congr fun m => ?_)
  --> m : G  ⊢ ∏ᶠ (_ : m ∈ (Set.range ![0])ᶜ), g.dephasing ![0] m ![s] ![t] = g.damping m s t
  obtain rfl | h := eq_or_ne m 0
  --> ⊢ ∏ᶠ (_ : 0 ∈ (Set.range ![0])ᶜ), g.dephasing ![0] 0 ![s] ![t] = g.damping 0 s t
  · simp [g.damping_eq_one g.angle_zero]
  --> h : m ≠ 0
  · simp [h, dephasing_eq, damping]

theorem shared_eq (s t : κ × κ) :
    g.shared m n s t = (∑ u, g.amplitude u ^ 2 * (g.turn m s.1 t.1 u * g.turn n s.2 t.2 u)) /
      (g.damping m s.1 t.1 * g.damping n s.2 t.2) := by
  rw [sum_div]
  --> ⊢ g.shared m n s t = ∑ i, ↑(g.amplitude i) ^ 2 * (g.turn m s.1 t.1 i * g.turn n s.2 t.2 i) / …
  exact sum_congr rfl fun _ _ => by unfold twist; /-> x✝¹ : κ;  x✝ : x✝¹ ∈ univ  ⊢ ↑(g.amplitude x✝¹) * (g.turn m s.1 t.1 x✝¹ / g.damping m s.1 t.1) * (↑(g.amplitude x✝¹) * (g.turn n s.2 t.2 x✝¹ / g.damping n s.2 t.2)) = ↑(g.amplitude x✝¹) ^ 2 * (g.turn m s.1 t.1 x✝¹ * g.turn n s.2 t.2 x✝¹) / … -/ ring

variable (hg : ∀ m s t, g.damping m s t ≠ 0)
include hg

theorem shared_eq_one (h : g.angle m = 0 ∨ g.angle n = 0) (s t : κ × κ) : g.shared m n s t = 1 := by
  obtain h | h := h <;> simp [shared_eq, g.turn_eq_one h, g.damping_eq_one h, ← damping.eq_1, hg]

/-- Two sites are correlated by their own bond, and by the neighbours that they share. -/
theorem twoSites_apply (hR : R ≠ 0) (s t : κ × κ) :
    g.state.twoSites R s t = g.state.oneSite s.1 t.1 * g.twist R s.1 t.1 t.2 *
      (g.state.oneSite s.2 t.2 * g.twist (-R) s.2 t.2 s.1) * ∏ᶠ m, g.shared m (m - R) s t := by
  -- A third site damps each coherence as it would separately, and adds a factor that correlates
  -- them.
  have factor (m) : g.dephasing ![0, R] m ![s.1, s.2] ![t.1, t.2] =
      g.damping m s.1 t.1 * g.damping (m - R) s.2 t.2 * g.shared m (m - R) s t := by
    simp [shared_eq, mul_div_cancel₀, hg, dephasing_eq]
  have h₁ (s t) : HasFiniteMulSupport (g.damping · s t) :=
    g.finite.subset fun _ => mt (g.damping_eq_one · s t)
  have h₂ : HasFiniteMulSupport fun m => g.damping (m - R) s.2 t.2 :=
    Set.Finite.preimage sub_left_injective.injOn (h₁ ..)
  -- The two sites aren't traced out, so we must divide by the damping that each would give the
  -- other.
  have all := finprod_mem_mul_sdiff' (Set.subset_univ (.range ![0, R]))
    ((g.finite_dephasing ![0, R] ![s.1, s.2] ![t.1, t.2]).inter_of_right _)
  --> all : (∏ᶠ (i : G) (_ : i ∈ Set.range ![0, R]), g.dephasing ![0, R] i ![s.1, s.2] ![t.1, t.2]) * ∏ᶠ (i : G) (_ : i ∈ Set.univ \ Set.range ![0, R]), g.dephasing ![0, R] i ![s.1, s.2] ![t.1, t.2] = ∏ᶠ (i : G) (_ : i ∈ Set.univ), g.dephasing ![0, R] i ![s.1, s.2] ![t.1, t.2]
  rw [finprod_mem_range (Matrix.injective_pair_iff_ne.2 hR.symm), finprod_eq_prod_of_fintype,
    finprod_mem_univ, finprod_congr factor,
    finprod_mul_distrib ((h₁ ..).fun_mul h₂)
      (g.finite.subset fun _ => mt fun h => g.shared_eq_one hg (.inl h) s t),
    finprod_mul_distrib (h₁ ..) h₂, ← Set.compl_eq_univ_sdiff,
    show ∏ i, g.dephasing _ (![0, R] i) _ _ = g.damping (-R) s.2 t.2 * g.damping R s.1 t.1 by
      simp [factor, g.shared_eq_one hg, g.damping_eq_one, g.angle_zero]] at all
  -- Instead, their own bond turns each coherence.
  --> all : g.damping (-R) s.2 t.2 * g.damping R s.1 t.1 * ∏ᶠ (i : G) (_ : i ∈ (Set.range ![0, R])ᶜ), … = ((∏ᶠ (i : G), g.damping i s.1 t.1) * ∏ᶠ (i : G), g.damping (i - R) s.2 t.2) * ∏ᶠ (i : G), g.shared i (i - R) s t
  have own : conj (g.wave ![0, R] ![s.1, s.2]) * g.wave ![0, R] ![t.1, t.2] =
      g.amplitude s.1 * g.amplitude s.2 * (g.amplitude t.1 * g.amplitude t.2) *
        (g.turn R s.1 t.1 t.2 * g.turn (-R) s.2 t.2 s.1) := by
    rw [wave, wave, conj_polar_mul]
    --> ⊢ ↑(∏ i, g.amplitude (![s.1, s.2] i)) * ↑(∏ i, g.amplitude (![t.1, t.2] i)) * cexp (↑((∑ i, ∑ j, g.angle (![0, R] j - ![0, R] i) (![t.1, t.2] i) (![t.1, t.2] j)) / 2 - (∑ i, ∑ j, g.angle (![0, R] j - ![0, R] i) (![s.1, s.2] i) (![s.1, s.2] j)) / 2) * I) = …
    simp [turn, ← exp_add, ← add_mul, g.angle_zero, g.angle_neg]
  refine (congrArg₂ (· * ·) own ((eq_inv_mul_iff_mul_eq₀ (by simp [hg])).2 all)).trans ?_
  --> ⊢ ↑(g.amplitude s.1) * ↑(g.amplitude s.2) * (↑(g.amplitude t.1) * ↑(g.amplitude t.2)) * (g.turn R s.1 t.1 t.2 * g.turn (-R) s.2 t.2 s.1) * ((g.damping (-R) s.2 t.2 * g.damping R s.1 t.1)⁻¹ * (((∏ᶠ (i : G), g.damping i s.1 t.1) * ∏ᶠ (i : G), g.damping (i - R) s.2 t.2) * ∏ᶠ (i : G), g.shared i (i - R) s t)) = …
  simp only [oneSite_apply, twist, ← finprod_comp_equiv (.subRight R) (f := (g.damping · s.2 t.2)),
    Equiv.subRight_apply]
  --> ⊢ … = (↑(g.amplitude s.1) * ↑(g.amplitude t.1) * ∏ᶠ (i : G), g.damping i s.1 t.1) * (g.turn R s.1 t.1 t.2 / g.damping R s.1 t.1) * ((↑(g.amplitude s.2) * ↑(g.amplitude t.2) * ∏ᶠ (i : G), g.damping (i - R) s.2 t.2) * (g.turn (-R) s.2 t.2 s.1 / g.damping (-R) s.2 t.2)) * ∏ᶠ (i : G), g.shared i (i - R) s t
  ring

/-- Sites that are more than two bonds apart are independent. -/
theorem twoSites_eq_kronecker (hR : R ≠ 0) (h₁ : g.angle R = 0)
    (h₂ : ∀ m, g.angle m = 0 ∨ g.angle (m - R) = 0) :
    g.state.twoSites R = g.state.oneSite ⊗ₖ g.state.oneSite := by
  have : g.angle (-R) = 0 := by simp [funext_iff, g.angle_neg, h₁]
  ext s t
  --> s t : κ × κ
  --> ⊢ g.state.twoSites R s t = Matrix.kroneckerMap (fun x1 x2 => x1 * x2) g.state.oneSite g.state.oneSite s t
  simp [g.twoSites_apply hg hR, g.shared_eq_one hg (h₂ _), twist, turn_eq_one, damping_eq_one, h₁,
    this]

-- Left out here: 9 repetitive declarations (potential_eq_half_sum, potential_relabel, excessEnergyDensity, …, variational).
end WeightedGraph
end Jellium.Crystal
end Jellium.Upper.Crystal.States
section Jellium.Upper.Crystal.SlaterCondon
open MeasureTheory Finset Function Filter Topology Equiv
open scoped Shortcuts ComplexConjugate ComplexOrder
namespace Jellium.Crystal
variable {G κ α : Type} [AddCommGroup G] [Fintype κ] [Fintype α] {e : Fin 3 → Space} {n N up : ℕ}
  {c : ℝ} {f g : Fin N → Space → ℂ}

/-- Integrating out the electrons other than those listed by `y`. -/
theorem HasComplexIntegral.spectators {y : α → Fin N} {I : Finset (Fin N)} {F : (α → Space) → ℂ}
    {a : ℂ} (hF : HasComplexIntegral F a) (hy : Injective y) (h : ∀ k, k ∈ I ↔ ∃ a, k = y a)
    (hf : ∀ k, Integrable (f k)) :
    HasComplexIntegral
      (fun x : Fin N → Space => F (x ∘ y) * ∏ k ∈ Iᶜ, f k (x k)) (a * ∏ k ∈ Iᶜ, ∫ x, f k x) := by
  simp only [← prod_coe_sort Iᶜ]
  --> ⊢ HasComplexIntegral (fun x => F (x ∘ y) * ∏ i, f (↑i) (x ↑i)) (a * ∏ i, ∫ (x : Space), f (↑i) x)
  exact ((hF.tensor (.pi fun k : ↥Iᶜ => hf k)).comp
    (volume_measurePreserving_sumPiEquivProdPi fun _ => Space)).comp
    (volume_preserving_arrowCongr' (splitSites hy h).symm (.refl Space) (.id _))

variable (e n) in
/-- The matrix element of the energy of one electron in the field of the background. -/
noncomputable def oneElement (φ χ : Space → ℂ) : ℂ :=
  kineticElement φ χ - ∫ x, backgroundPotential e n x * transition φ χ x

/-- The matrix element of `v` between the pairs `φ, χ` and `φ', χ'`. The weight `θ` of the exchange
term is 1 for equal spins and 0 for opposite ones. -/
noncomputable def pairElement (v : Space → ℝ) (θ : ℝ) (φ χ φ' χ' : Space → ℂ) : ℂ :=
  interaction v (transition φ φ') (transition χ χ') -
    θ * interaction v (transition φ χ') (transition χ φ')

/-- The mean of `v` for two electrons with the orbitals `φ` and `χ` and the density matrix `M`. -/
noncomputable def repulsion (v : Space → ℝ) (θ : ℝ) (M : Matrix (κ × κ) (κ × κ) ℂ)
    (φ χ : κ → Space → ℂ) : ℝ :=
  (mean M fun s t => pairElement v θ (φ s.1) (χ s.2) (φ t.1) (χ t.2)).re

variable (f g) in
/-- The overlap of the electrons outside `I`, for two products of orbitals. -/
noncomputable def otherOverlaps (I : Finset (Fin N)) : ℂ := ∏ k ∈ Iᶜ, overlap (f k) (g k)

variable (e n c f g) in
/-- The matrix element of `H - c` between two products of orbitals. -/
noncomputable def productElement : ℂ :=
  (backgroundEnergy e n - c) * otherOverlaps f g ∅ +
    ∑ i, (oneElement e n (f i) (g i) * otherOverlaps f g {i} +
      1 / 2 * ∑ j ∈ {i}ᶜ, interaction (‖·‖⁻¹) (transition (f i) (g i)) (transition (f j) (g j)) *
        otherOverlaps f g {i, j})

/-- Relabelling the electrons in both products changes nothing. -/
theorem productElement_relabel (π : Perm (Fin N)) :
    productElement e n c (f ∘ π) (g ∘ π) = productElement e n c f g := by
  have h (I) : otherOverlaps (f ∘ π) (g ∘ π) I = otherOverlaps f g (I.image π) :=
    prod_equiv π (by simp) fun _ _ => rfl
  simp only [productElement, h, image_empty, image_insert, image_singleton]
  exact congrArg _ (Fintype.sum_equiv π _ _ fun i =>
    congrArg _ (congrArg _ (sum_equiv π (by simp) fun _ _ => rfl)))

variable (f) in
/-- The derivative of a product of orbitals, for the electron `i` and the axis `k`. -/
noncomputable def productDeriv (i : Fin N) (k : Fin 3) (x : Fin N → Space) : ℂ :=
  partialDeriv k (f i) (x i) * ∏ j ∈ {i}ᶜ, f j (x j)

theorem hasLineDerivAt_product (hf : ∀ i, Differentiable ℝ (f i)) (i k x) :
    HasLineDerivAt ℝ (fun x : Fin N → Space => ∏ j, f j (x j)) (productDeriv f i k x) x
      (Pi.single i (EuclideanSpace.single k 1)) := by
  refine (HasDerivAt.mul_const (hf i _).lineDifferentiableAt.hasLineDerivAt _).congr_of_eventuallyEq
    (.of_forall fun t => (Fintype.prod_eq_mul_prod_compl i _).trans ?_)
  --> t : ℝ
  --> ⊢ f i ((x + t • Pi.single i (EuclideanSpace.single k 1)) i) * ∏ i_1 ∈ {i}ᶜ, f i_1 ((x + t • Pi.single i (EuclideanSpace.single k 1)) i_1) = (fun y => f i (x i + y • EuclideanSpace.single k 1) * ∏ j ∈ {i}ᶜ, f j (x j)) t
  exact congrArg₂ _ (by simp) (prod_congr rfl (by simp +contextual))

/-! ### Permutations -/

variable (up) in
/-- The sign of a permutation that preserves the spins, and 0 for the others. -/
def spinSign (π : Perm (Fin N)) : ℝ := if ∀ i, (π i).val < up ↔ i.val < up then π.sign else 0

theorem spinSign_mul (π : Perm (Fin N)) {τ : Perm (Fin N)} (h : spinSign up τ ≠ 0) :
    spinSign up (π * τ) = spinSign up π * spinSign up τ := by
  have h := (ite_ne_right_iff.1 h).1
  simp [spinSign, ← τ.forall_congr_right (q := fun i => (π i).val < up ↔ i.val < up), h]

theorem spinSign_swap {i j : Fin N} (h : i ≠ j) :
    spinSign up (Equiv.swap i j) = -if i.val < up ↔ j.val < up then 1 else 0 := by
  have : (∀ k, (Equiv.swap i j k).val < up ↔ k.val < up) ↔ (i.val < up ↔ j.val < up) :=
    ⟨fun h => by simpa using h j, by grind⟩
  simp [spinSign, this, h, neg_ite]

/-- A permutation that moves at most two electrons is the identity or their transposition. -/
theorem perm_fixes_iff {π : Perm (Fin N)} (i j : Fin N) :
    (∀ k ∉ ({i, j} : Finset _), π k = k) ↔ π = 1 ∨ π = Equiv.swap i j := by
  simp only [Equiv.ext_iff, Perm.one_apply, mem_insert, mem_singleton]
  --> ⊢ (∀ (k : Fin N), ¬(k = i ∨ k = j) → π k = k) ↔ (∀ (x : Fin N), π x = x) ∨ ∀ (x : Fin N), π x = (Equiv.swap i j) x
  refine ⟨fun h => ?_, by grind⟩
  --> h : ∀ (k : Fin N), ¬(k = i ∨ k = j) → π k = k
  --> ⊢ (∀ (x : Fin N), π x = x) ∨ ∀ (x : Fin N), π x = (Equiv.swap i j) x
  have := mt (h (π i))
  --> this : ¬π (π i) = π i → ¬¬(π i = i ∨ π i = j)
  have := mt (h (π j))
  --> this : ¬π (π j) = π j → ¬¬(π j = i ∨ π j = j)
  have := π.injective
  --> this : Injective ⇑π
  grind

omit [Fintype κ] in
/-- **The Slater-Condon rules**, when the electrons have separate orbitals. -/
theorem sum_productElement [DecidableEq κ] {φ : Fin N → κ → Space → ℂ}
    (h : ∀ i j : Fin N, (j.val < up ↔ i.val < up) →
      ∀ s t, overlap (φ i s) (φ j t) = if j = i ∧ s = t then 1 else 0) (s t : Fin N → κ) :
    ∑ π, spinSign up π * productElement e n c (fun i => φ i (s i)) ((fun i => φ i (t i)) ∘ π) =
      (backgroundEnergy e n - c) * agree ∅ s t +
        ∑ i, (oneElement e n (φ i (s i)) (φ i (t i)) * agree {i} s t +
          1 / 2 * ∑ j ∈ {i}ᶜ, pairElement (‖·‖⁻¹) (if i.val < up ↔ j.val < up then 1 else 0)
            (φ i (s i)) (φ j (s j)) (φ i (t i)) (φ j (t j)) * agree {i, j} s t) := by
  -- Suppose that a term touches only the electrons `I`. If a permutation moves any other, then that
  -- meets an orthogonal orbital.
  have key (I : Finset (Fin N)) (P : Finset (Perm (Fin N))) (hP : ∀ π, π ∈ P ↔ ∀ k ∉ I, π k = k)
      (A : Perm (Fin N) → ℂ) :
      ∑ π, spinSign up π * (A π * otherOverlaps (fun i => φ i (s i)) ((fun i => φ i (t i)) ∘ π) I) =
        (∑ π ∈ P, spinSign up π * A π) * agree I s t := by
    rw [sum_mul, ← Fintype.sum_ite_mem P]
    --> ⊢ … = ∑ i, if i ∈ P then ↑(spinSign up i) * A i * agree I s t else 0
    refine sum_congr rfl fun π _ => ?_
    --> π : Perm (Fin N);  x✝ : π ∈ univ  ⊢ … = if π ∈ P then ↑(spinSign up π) * A π * agree I s t else 0
    obtain h₀ | h₀ := eq_or_ne (spinSign up π) 0
    --> h₀ : spinSign up π = 0
    · simp [h₀]
    --> h₀ : spinSign up π ≠ 0
    simp only [otherOverlaps, comp_apply, h _ _ ((ite_ne_right_iff.1 h₀).1 _), prod_boole, agree,
      mul_ite, mul_one, mul_zero, ← ite_and]
    --> ⊢ (if ∀ i ∈ Iᶜ, π i = i ∧ s i = t (π i) then ↑(spinSign up π) * A π else 0) = if π ∈ P ∧ ∀ k ∉ I, s k = t k then ↑(spinSign up π) * A π else 0
    exact if_congr (by simp +contextual [hP, forall_and]) rfl rfl
  have one : spinSign up (1 : Perm (Fin N)) = 1 := by simp [spinSign]
  simp only [productElement, mul_add, sum_add_distrib, mul_sum, mul_left_comm _ (1 / 2 : ℂ),
    sum_comm (s := (univ : Finset (Perm (Fin N))))]
  congr! 2 with _ _ i _
  --> ⊢ ∑ x, ↑(spinSign up x) * ((↑(backgroundEnergy e n) - ↑c) * otherOverlaps (fun i => φ i (s i)) ((fun i => φ i (t i)) ∘ ⇑x) ∅) = …
  · simpa [one] using key ∅ {1} (by simp [Equiv.ext_iff]) fun _ => backgroundEnergy e n - c
  --> ⊢ ∑ y, ∑ x, ↑(spinSign up x) * (oneElement e n (φ y (s y)) (((fun i => φ i (t i)) ∘ ⇑x) y) * otherOverlaps (fun i => φ i (s i)) ((fun i => φ i (t i)) ∘ ⇑x) {y}) = ∑ x, oneElement e n (φ x (s x)) (φ x (t x)) * agree {x} s t
  · refine sum_congr rfl fun i _ => (key {i} {1} (fun π => ?_) _).trans (by simp [one])
    --> i : Fin N;  x✝ : i ∈ univ;  π : Perm (Fin N)  ⊢ π ∈ {1} ↔ ∀ k ∉ {i}, π k = k
    simpa [Perm.one_def] using (perm_fixes_iff (π := π) i i).symm
  · refine sum_congr rfl fun i _ => sum_congr rfl fun j hj => ?_
    --> i : Fin N;  x✝ : i ∈ univ;  j : Fin N;  hj : j ∈ {i}ᶜ
    --> ⊢ ∑ x, 1 / 2 * (↑(spinSign up x) * (interaction (fun x => ‖x‖⁻¹) (transition (φ i (s i)) (((fun i => φ i (t i)) ∘ ⇑x) i)) (transition (φ j (s j)) (((fun i => φ i (t i)) ∘ ⇑x) j)) * otherOverlaps (fun i => φ i (s i)) ((fun i => φ i (t i)) ∘ ⇑x) {i, j})) = 1 / 2 * (… * agree {i, j} s t)
    have hij : i ≠ j := by simpa [eq_comm] using hj
    rw [← mul_sum, key _ {1, Equiv.swap i j} (fun π => by rw [perm_fixes_iff]; /-> π : Perm (Fin N)  ⊢ π ∈ {1, Equiv.swap i j} ↔ π = 1 ∨ π = Equiv.swap i j -/ simp),
      sum_pair (swap_eq_one_iff.not.2 hij ∘ Eq.symm)]
    --> ⊢ 1 / 2 * ((↑(spinSign up 1) * interaction (fun x => ‖x‖⁻¹) (transition (φ i (s i)) (((fun i => φ i (t i)) ∘ ⇑1) i)) (transition (φ j (s j)) (((fun i => φ i (t i)) ∘ ⇑1) j)) + ↑(spinSign up (Equiv.swap i j)) * interaction (fun x => ‖x‖⁻¹) (transition (φ i (s i)) (((fun i => φ i (t i)) ∘ ⇑(Equiv.swap i j)) i)) (transition (φ j (s j)) (((fun i => φ i (t i)) ∘ ⇑(Equiv.swap i j)) j))) * agree {i, j} s t) = …
    simp [one, spinSign_swap hij, pairElement, sub_eq_add_neg]

variable (he : 0 < cellVolume e)
include he

/-! ### The variational principle -/

theorem locallyIntegrable_backgroundPotential : LocallyIntegrable (backgroundPotential e n) := by
  obtain ⟨C, hC⟩ := exists_backgroundPotential_le n he
  --> C : ℝ;  hC : ∀ (r : Space), backgroundPotential e n r ≤ C
  refine (memLp_top_of_bound (by fun_prop) C (.of_forall fun x => ?_)).locallyIntegrable le_top
  --> x : Space  ⊢ ‖backgroundPotential e n x‖ ≤ C
  exact (Real.norm_of_nonneg (backgroundPotential_nonneg ..)).trans_le (hC x)

variable (hf : ∀ i, IsOrbital (f i)) (hg : ∀ i, IsOrbital (g i))

include hf hg in
/-- Between two products of orbitals, each term of the Hamiltonian involves at most two electrons,
and the others contribute only their overlaps. -/
theorem hasComplexIntegral_productElement :
    HasComplexIntegral
      (fun x => ∑ i, 1 / 2 * ∑ k, conj (productDeriv f i k x) * productDeriv g i k x +
        (potential e n x - c) * (conj (∏ i, f i (x i)) * ∏ i, g i (x i)))
      (productElement e n c f g) := by
  have ht (i) := (hf i).isCharge.transition (hg i).isCharge
  --> ht : ∀ (i : Fin N), IsCharge (transition (f i) (g i))
  have hi (i) := (ht i).integrable
  --> hi : ∀ (i : Fin N), Integrable (transition (f i) (g i)) volume
  have hd (i k) := ((hf i).isCharge_partialDeriv k).transition ((hg i).isCharge_partialDeriv k)
  -- Integrate out the spectators of each electron, and of each pair.
  --> hd : ∀ (i : Fin N) (k : Fin 3), IsCharge (transition (partialDeriv k (f i)) (partialDeriv k (g i)))
  have one (i) : HasComplexIntegral _ (oneElement e n (f i) (g i)) :=
    .sub (.const_mul (.sum fun k _ => ⟨(hd i k).integrable, rfl⟩) _)
      ⟨(ht i).integrable_mul (locallyIntegrable_backgroundPotential he), rfl⟩
  --> one : ∀ (i : Fin N), HasComplexIntegral (fun x => 1 / 2 * ∑ i_1, transition (partialDeriv i_1 (f i)) (partialDeriv i_1 (g i)) x - ↑(backgroundPotential e n x) * transition (f i) (g i) x) (oneElement e n (f i) (g i))
  have one (i) := ((one i).comp (volume_preserving_funUnique (Fin 1) Space)).spectators (I := {i})
    (injective_of_subsingleton ![i]) (by simp) hi
  have two (i j) (h : j ∈ ({i}ᶜ : Finset _)) :=
    ((isPotential_inv.hasComplexIntegral (ht i) (ht j)).comp
      (volume_preserving_finTwoArrow Space)).spectators
      (I := {i, j}) (y := ![i, j]) (by simpa [eq_comm] using h) (by simp) hi
  rw [productElement, otherOverlaps, compl_empty]
  --> ⊢ HasComplexIntegral … ((↑(backgroundEnergy e n) - ↑c) * ∏ k, overlap (f k) (g k) + ∑ i, (oneElement e n (f i) (g i) * otherOverlaps f g {i} + 1 / 2 * ∑ j ∈ {i}ᶜ, interaction (fun x => ‖x‖⁻¹) (transition (f i) (g i)) (transition (f j) (g j)) * otherOverlaps f g {i, j}))
  refine (((HasComplexIntegral.pi hi).const_mul _).add
    (.sum fun i _ => (one i).add (.const_mul (.sum (two i)) _))).congr fun x => ?_
  -- At each configuration, these terms add up to the integrand.
  --> x : Fin N → Space  ⊢ (long)
  set P := ∏ i, transition (f i) (g i) (x i) with hP
  trans (backgroundEnergy e n - c) * P +
    ∑ i, (1 / 2 * ∑ k, conj (productDeriv f i k x) * productDeriv g i k x -
      backgroundPotential e n (x i) * P + 1 / 2 * ∑ j, ‖x i - x j‖⁻¹ * P)
  --> ⊢ … = (↑(backgroundEnergy e n) - ↑c) * P + ∑ i, (1 / 2 * ∑ k, (starRingEnd ℂ) (productDeriv f i k x) * productDeriv g i k x - ↑(backgroundPotential e n (x i)) * P + 1 / 2 * ∑ j, ↑‖x i - x j‖⁻¹ * P)
  · simp [potential_eq_half_sum, sum_add_distrib, ← sum_mul, ← mul_sum, P, transition,
      prod_mul_distrib]
    ring
  refine congrArg _ (sum_congr rfl fun i _ => congrArg₂ _ ?_ (congrArg _ ?_))
  --> i : Fin N;  x✝ : i ∈ univ
  --> ⊢ … - ↑(backgroundPotential e n (x i)) * P = (1 / 2 * ∑ i_1, transition (partialDeriv i_1 (f i)) (partialDeriv i_1 (g i)) ((MeasurableEquiv.funUnique (Fin 1) Space) (x ∘ ![i])) - ↑(backgroundPotential e n ((MeasurableEquiv.funUnique (Fin 1) Space) (x ∘ ![i]))) * transition (f i) (g i) ((MeasurableEquiv.funUnique (Fin 1) Space) (x ∘ ![i]))) * ∏ k ∈ {i}ᶜ, transition (f k) (g k) (x k)
  · rw [hP, Fintype.prod_eq_mul_prod_compl i]
    --> ⊢ … - ↑(backgroundPotential e n (x i)) * (transition (f i) (g i) (x i) * ∏ i ∈ {i}ᶜ, transition (f i) (g i) (x i)) = …
    simp [productDeriv, transition, prod_mul_distrib, Fin.sum_univ_three]
    ring
  --> i : Fin N;  x✝ : i ∈ univ
  --> ⊢ ∑ j, ↑‖x i - x j‖⁻¹ * P = ∑ i_1 ∈ {i}ᶜ, ↑‖(MeasurableEquiv.finTwoArrow (x ∘ ![i, i_1])).1 - (MeasurableEquiv.finTwoArrow (x ∘ ![i, i_1])).2‖⁻¹ * (transition (f i) (g i) (MeasurableEquiv.finTwoArrow (x ∘ ![i, i_1])).1 * transition (f i_1) (g i_1) (MeasurableEquiv.finTwoArrow (x ∘ ![i, i_1])).2) * ∏ k ∈ {i, i_1}ᶜ, transition (f k) (g k) (x k)
  · rw [← sum_subset (subset_univ {i}ᶜ) (by simp)]
    --> ⊢ ∑ x_1 ∈ {i}ᶜ, ↑‖x i - x x_1‖⁻¹ * P = …
    refine sum_congr rfl fun j hj => ?_
    --> j : Fin N;  hj : j ∈ {i}ᶜ
    --> ⊢ ↑‖x i - x j‖⁻¹ * P = ↑‖(MeasurableEquiv.finTwoArrow (x ∘ ![i, j])).1 - (MeasurableEquiv.finTwoArrow (x ∘ ![i, j])).2‖⁻¹ * (transition (f i) (g i) (MeasurableEquiv.finTwoArrow (x ∘ ![i, j])).1 * transition (f j) (g j) (MeasurableEquiv.finTwoArrow (x ∘ ![i, j])).2) * ∏ k ∈ {i, j}ᶜ, transition (f k) (g k) (x k)
    rw [hP, ← prod_mul_prod_compl {i, j}, prod_pair (by simpa [eq_comm] using hj), ← mul_assoc]
    --> ⊢ ↑‖x i - x j‖⁻¹ * (transition (f i) (g i) (x i) * transition (f j) (g j) (x j)) * ∏ i ∈ {i, j}ᶜ, transition (f i) (g i) (x i) = …
    rfl

include hf hg in
/-- For orbitals with kinks, the energy's matrix elements are limits of those for smooth ones. -/
theorem tendsto_productElement :
    Tendsto (fun m => productElement e n c (fun i => mollify (f i) m) fun i => mollify (g i) m)
      atTop (𝓝 (productElement e n c f g)) := by
  have ht (i) := (hf i).isCharge.approximates.transition (hg i).isCharge.approximates
  --> ht : ∀ (i : Fin N), Approximates (fun n => transition (mollify (f i) n) (mollify (g i) n)) (transition (f i) (g i))
  have ho (I) := tendsto_finsetProd I fun i _ =>
    (hf i).isCharge.approximates.tendsto_overlap (hg i).isCharge.approximates
  --> ho : ∀ (I : Finset (Fin N)), Tendsto (fun b => ∏ c ∈ I, overlap (mollify (f c) b) (mollify (g c) b)) atTop (𝓝 (∏ c ∈ I, overlap (f c) (g c)))
  refine ((ho _).const_mul _).add (tendsto_finsetSum _ fun i _ =>
    .add (.mul ?_ (ho _)) (.const_mul _ (tendsto_finsetSum _ fun j _ =>
      ((ht i).tendsto_interaction (ht j) isPotential_inv).mul (ho _))))
  --> i : Fin N;  x✝ : i ∈ univ
  --> ⊢ Tendsto (fun m => oneElement e n ((fun i => mollify (f i) m) i) ((fun i => mollify (g i) m) i)) atTop (𝓝 (oneElement e n (f i) (g i)))
  exact ((hf i).tendsto_kineticElement (hg i)).sub
    ((ht i).tendsto_integral (locallyIntegrable_backgroundPotential he))

variable (hc : ∀ ψ, IsState N up ψ → c ≤ energy (potential e n) ψ) {F : α → Fin N → Space → ℂ}
include hc

/-- The variational principle for an antisymmetric sum of products of smooth orbitals. -/
theorem mean_productElement_nonneg (A : α → ℂ) (hF : ∀ a i, ContDiff ℝ (⊤ : ℕ∞) (F a i))
    (hs : ∀ a i, HasCompactSupport (F a i))
    (ha : ∀ i j : Fin N, i ≠ j → (i.val < up ↔ j.val < up) →
      ∀ x : Fin N → Space,
        ∑ a, A a * ∏ k, F a k (x (Equiv.swap i j k)) = -∑ a, A a * ∏ k, F a k (x k)) :
    0 ≤
      (mean (.of fun a b => conj (A a) * A b) fun a b => productElement e n c (F a) (F b)).re := by
  let ψ (x : Fin N → Space) := ∑ a, A a * ∏ k, F a k (x k)
  have hψ : ContDiff ℝ (⊤ : ℕ∞) ψ := by fun_prop
  have compact : HasCompactSupport ψ := by
    refine .of_support_subset_isCompact (isCompact_iUnion fun a => isCompact_univ_pi (hs a))
      fun x hx => ?_
    --> x : Fin N → Space;  hx : x ∈ support ψ  ⊢ x ∈ ⋃ i, Set.univ.pi fun i_1 => tsupport (F i i_1)
    obtain ⟨a, -, h⟩ := exists_ne_zero_of_sum_ne_zero hx
    --> a : α;  h : A a * ∏ k, F a k (x k) ≠ 0
    exact Set.mem_iUnion.2
      ⟨a, fun k _ => subset_closure (prod_ne_zero_iff.1 (right_ne_zero_of_mul h) k (mem_univ k))⟩
  have hd (i k x) : fderiv ℝ ψ x (Pi.single i (EuclideanSpace.single k 1)) =
      ∑ a, A a * productDeriv (F a) i k x :=
    ((hψ.differentiable (by simp) x).hasFDerivAt.hasLineDerivAt _).unique <|
      HasDerivAt.fun_sum fun a _ =>
        .const_mul _ <| hasLineDerivAt_product (fun i => (hF a i).differentiable (by simp)) i k x
  have ho (a i) := IsOrbital.of_contDiff (hF a i) (hs a i)
  --> ho : ∀ (a : α) (i : Fin N), IsOrbital (F a i)
  refine (integral_excessEnergyDensity_nonneg he hc hψ compact ha).trans_eq <|
    HasComplexIntegral.re <| .congr (g := fun x => excessEnergyDensity e n c ψ x)
      (.sum fun a _ => .sum fun b _ =>
        (hasComplexIntegral_productElement he (ho a) (ho b)).const_mul _) fun x => ?_
  --> x : Fin N → Space
  --> ⊢ ↑(excessEnergyDensity e n c ψ x) = ∑ i, ∑ i_1, Matrix.of (fun a b => (starRingEnd ℂ) (A a) * A b) i i_1 * (∑ i_2, 1 / 2 * ∑ k, (starRingEnd ℂ) (productDeriv (F i) i_2 k x) * productDeriv (F i_1) i_2 k x + (↑(potential e n x) - ↑c) * ((starRingEnd ℂ) (∏ i_2, F i i_2 (x i_2)) * ∏ i, F i_1 i (x i)))
  rw [← mean]
  --> ⊢ ↑(excessEnergyDensity e n c ψ x) = mean (Matrix.of fun a b => (starRingEnd ℂ) (A a) * A b) fun i i_1 => … + …
  simp only [mean_add, mean_sum, mean_const_mul, mean_pure, Complex.conj_mul']
  --> ⊢ ↑(excessEnergyDensity e n c ψ x) = ∑ x_1, 1 / 2 * ∑ x_2, ↑‖∑ a, A a * productDeriv (F a) x_1 x_2 x‖ ^ 2 + (↑(potential e n x) - ↑c) * ↑‖∑ a, A a * ∏ i, F a i (x i)‖ ^ 2
  simp [excessEnergyDensity, hd, ψ, sub_mul, add_sub_assoc]

/-- The variational principle for a mixture of combinations of Slater determinants. -/
theorem mean_sum_productElement_nonneg {M : Matrix α α ℂ} (hM : M.PosSemidef)
    (hF : ∀ a i, IsOrbital (F a i)) :
    0 ≤ (mean M fun a b => ∑ π, spinSign up π * productElement e n c (F a) (F b ∘ π)).re := by
  -- Orbitals with kinks are limits of smooth ones.
  wlog smooth : ∀ a i, ContDiff ℝ (⊤ : ℕ∞) (F a i) generalizing F
  --> this : ∀ {F : α → Fin N → Space → ℂ}, (∀ (a : α) (i : Fin N), IsOrbital (F a i)) → (∀ (a : α) (i : Fin N), ContDiff ℝ (↑⊤) (F a i)) → 0 ≤ (mean M fun a b => ∑ π, ↑(spinSign up π) * productElement e n c (F a) (F b ∘ ⇑π)).re
  --> smooth : ¬∀ (a : α) (i : Fin N), ContDiff ℝ (↑⊤) (F a i)
  · have h (m a i) := (hF a i).isCharge.contDiff_mollify m
    --> h : ∀ (m : ℕ) (a : α) (i : Fin N), ContDiff ℝ (↑⊤) (mollify (F a i) m)
    refine ge_of_tendsto' ((Complex.continuous_re.tendsto _).comp ?_) (x := atTop) fun m =>
      this (fun a i => .of_contDiff (h m a i) ((hF a i).isCharge.approximates.hasCompactSupport m))
        (h m)
    --> ⊢ Tendsto (fun m => mean M fun a b => ∑ π, ↑(spinSign up π) * productElement e n c (fun i => mollify (F a i) m) ((fun i => mollify (F b i) m) ∘ ⇑π)) atTop (𝓝 …)
    exact tendsto_finsetSum _ fun a _ => tendsto_finsetSum _ fun b _ =>
      .const_mul _ <| tendsto_finsetSum _ fun π _ =>
        (tendsto_productElement he (hF a) fun _ => hF b _).const_mul _
  -- Antisymmetrise each pure state of the mixture, within each spin.
  --> smooth : ∀ (a : α) (i : Fin N), ContDiff ℝ (↑⊤) (F a i)
  refine mean_nonneg hM fun A => ?_
  --> A : α → ℂ  ⊢ 0 ≤ (mean (Matrix.of fun a b => (starRingEnd ℂ) (A a) * A b) …).re
  have positive : 0 < ∑ π : Perm (Fin N), spinSign up π ^ 2 :=
    sum_pos' (fun _ _ => sq_nonneg _) ⟨1, by simp [spinSign]⟩
  refine nonneg_of_mul_nonneg_right ((mean_productElement_nonneg he hc
    (F := fun p : Perm (Fin N) × α => F p.2 ∘ p.1) (fun p => spinSign up p.1 * A p.2)
    (fun _ _ => smooth ..) (fun _ _ => (hF ..).2) fun i j hij h x => ?_).trans_eq ?_) positive
  --> i j : Fin N;  hij : i ≠ j;  h : ↑i < up ↔ ↑j < up;  x : Fin N → Space
  --> ⊢ ∑ a, ↑(spinSign up a.1) * A a.2 * ∏ k, (F a.2 ∘ ⇑a.1) k (x ((Equiv.swap i j) k)) = -∑ a, ↑(spinSign up a.1) * A a.2 * ∏ k, (F a.2 ∘ ⇑a.1) k (x k)
  · have sign : spinSign up (Equiv.swap i j) = -1 := by rw [spinSign_swap hij, ite_eq_left h]
    rw [← sum_neg_distrib]
    --> ⊢ … = ∑ x_1, -(↑(spinSign up x_1.1) * A x_1.2 * ∏ k, (F x_1.2 ∘ ⇑x_1.1) k (x k))
    refine Fintype.sum_equiv (.prodCongr (.mulRight (Equiv.swap i j)) (.refl α)) _ _ fun p => ?_
    --> p : Perm (Fin N) × α
    --> ⊢ ↑(spinSign up p.1) * A p.2 * ∏ k, (F p.2 ∘ ⇑p.1) k (x ((Equiv.swap i j) k)) = -(↑(spinSign up ((prodCongr (Equiv.mulRight (Equiv.swap i j)) (Equiv.refl α)) p).1) * A ((prodCongr (Equiv.mulRight (Equiv.swap i j)) (Equiv.refl α)) p).2 * ∏ k, (F ((prodCongr (Equiv.mulRight (Equiv.swap i j)) (Equiv.refl α)) p).2 ∘ ⇑((prodCongr (Equiv.mulRight (Equiv.swap i j)) (Equiv.refl α)) p).1) k (x k))
    rw [← Equiv.prod_comp (Equiv.swap i j)]
    --> ⊢ ↑(spinSign up p.1) * A p.2 * ∏ i_1, (F p.2 ∘ ⇑p.1) ((Equiv.swap i j) i_1) (x ((Equiv.swap i j) ((Equiv.swap i j) i_1))) = …
    simp [spinSign_mul, sign]
  -- Relabelling the electrons removes the bra's permutation, and leaves a positive factor.
  --> ⊢ (mean (Matrix.of fun a b => (starRingEnd ℂ) (↑(spinSign up a.1) * A a.2) * (↑(spinSign up b.1) * A b.2)) fun a b => productElement e n c (F a.2 ∘ ⇑a.1) (F b.2 ∘ ⇑b.1)).re = (∑ π, spinSign up π ^ 2) * …
  · rw [← Complex.re_ofReal_mul, Complex.ofReal_sum, sum_mul, mean, Fintype.sum_prod_type]
    --> ⊢ (∑ x, ∑ y, ∑ b, Matrix.of (fun a b => …) (x, y) b * productElement e n c (F (x, y).2 ∘ ⇑(x, y).1) (F b.2 ∘ ⇑b.1)).re = (∑ i, ↑(spinSign up i ^ 2) * mean … …).re
    refine congrArg _ (sum_congr rfl fun τ _ => ?_)
    --> τ : Perm (Fin N);  x✝ : τ ∈ univ
    --> ⊢ ∑ y, ∑ b, Matrix.of … (τ, y) b * productElement e n c (F (τ, y).2 ∘ ⇑(τ, y).1) (F b.2 ∘ ⇑b.1) = ↑(spinSign up τ ^ 2) * …
    obtain h | h := eq_or_ne (spinSign up τ) 0
    --> h : spinSign up τ = 0
    · simp [h]
    --> h : spinSign up τ ≠ 0
    simp only [mean, mul_sum, Fintype.sum_prod_type_right]
    --> ⊢ ∑ x, ∑ x_1, ∑ x_2, Matrix.of … (τ, x) (x_2, x_1) * productElement e n c (F x ∘ ⇑τ) (F x_1 ∘ ⇑x_2) = ∑ x, ∑ x_1, ∑ i, ↑(spinSign up τ ^ 2) * (Matrix.of (fun a b => (starRingEnd ℂ) (A a) * A b) x x_1 * (↑(spinSign up i) * productElement e n c (F x) (F x_1 ∘ ⇑i)))
    refine sum_congr rfl fun a _ =>
      sum_congr rfl fun b _ => (Fintype.sum_equiv (.mulRight τ) _ _ fun π => ?_).symm
    --> a : α;  x✝¹ : a ∈ univ;  b : α;  x✝ : b ∈ univ;  π : Perm (Fin N)
    --> ⊢ ↑(spinSign up τ ^ 2) * (Matrix.of … a b * (↑(spinSign up π) * productElement e n c (F a) (F b ∘ ⇑π))) = Matrix.of (fun a b => (starRingEnd ℂ) (↑(spinSign up a.1) * A a.2) * (↑(spinSign up b.1) * A b.2)) (τ, a) ((Equiv.mulRight τ) π, b) * productElement e n c (F a ∘ ⇑τ) (F b ∘ ⇑((Equiv.mulRight τ) π))
    simp [spinSign_mul _ h, ← comp_assoc, productElement_relabel]
    --> ⊢ ↑(spinSign up τ) ^ 2 * ((starRingEnd ℂ) (A a) * A b * …) = ↑(spinSign up τ) * (starRingEnd ℂ) (A a) * (↑(spinSign up π) * ↑(spinSign up τ) * A b) * productElement e n c (F a) (F b ∘ ⇑π)
    ring

/-- **The variational principle for electrons that keep to their own orbitals**, and whose levels
are in the state that `ω` gives to the sites `x`. -/
theorem LatticeState.variational [DecidableEq κ] (ω : LatticeState G κ) {x : Fin N → G}
    (hx : Injective x) {φ : Fin N → κ → Space → ℂ} (hφ : ∀ i s, IsOrbital (φ i s))
    (h : ∀ i j : Fin N,
      (j.val < up ↔ i.val < up) → ∀ s t, overlap (φ i s) (φ j t) = if j = i ∧ s = t then 1 else 0) :
    c ≤ backgroundEnergy e n + ∑ i, ((mean ω.oneSite fun s t => oneElement e n (φ i s) (φ i t)).re +
      1 / 2 * ∑ j ∈ {i}ᶜ, repulsion (‖·‖⁻¹) (if i.val < up ↔ j.val < up then 1 else 0)
        (ω.twoSites (x j - x i)) (φ i) (φ j)) := by
  have H := mean_sum_productElement_nonneg he hc (ω.posSemidef x) fun s i => hφ i (s i)
  --> H : 0 ≤ (mean (ω.matrix x) fun a b => ∑ π, ↑(spinSign up π) * productElement e n c (fun i => φ i (a i)) ((fun i => φ i (b i)) ∘ ⇑π)).re
  simp only [sum_productElement h, mean_add, mean_sum, mean_const_mul, ω.mean_agree_empty hx,
    fun i => ω.mean_agree_singleton hx i fun s t => oneElement e n (φ i s) (φ i t)] at H
  --> H : 0 ≤ ((↑(backgroundEnergy e n) - ↑c) * 1 + ∑ x_1, ((mean ω.oneSite fun s t => oneElement e n (φ x_1 s) (φ x_1 t)) + 1 / 2 * ∑ i ∈ {x_1}ᶜ, mean (ω.matrix x) fun a b => pairElement (fun x => ‖x‖⁻¹) (if ↑x_1 < up ↔ ↑i < up then 1 else 0) (φ x_1 (a x_1)) (φ i (a i)) (φ x_1 (b x_1)) (φ i (b i)) * agree {x_1, i} a b)).re
  rw [← sub_nonneg, add_sub_right_comm]
  --> ⊢ 0 ≤ backgroundEnergy e n - c + …
  refine H.trans_eq ?_
  --> ⊢ ((↑(backgroundEnergy e n) - ↑c) * 1 + ∑ x_1, ((mean ω.oneSite fun s t => oneElement e n (φ x_1 s) (φ x_1 t)) + 1 / 2 * ∑ i ∈ {x_1}ᶜ, mean (ω.matrix x) fun a b => pairElement (fun x => ‖x‖⁻¹) (if ↑x_1 < up ↔ ↑i < up then 1 else 0) (φ x_1 (a x_1)) (φ i (a i)) (φ x_1 (b x_1)) (φ i (b i)) * agree {x_1, i} a b)).re = …
  simp only [mul_one, Complex.add_re, Complex.re_sum, one_div_mul_eq_div, Complex.div_ofNat_re]
  --> ⊢ (↑(backgroundEnergy e n) - ↑c).re + ∑ x_1, (….re + (∑ i ∈ {x_1}ᶜ, (mean (ω.matrix x) …).re) / 2) = backgroundEnergy e n - c + ∑ x_1, ((mean ω.oneSite fun s t => oneElement e n (φ x_1 s) (φ x_1 t)).re + (∑ j ∈ {x_1}ᶜ, repulsion (fun x => ‖x‖⁻¹) (if ↑x_1 < up ↔ ↑j < up then 1 else 0) (ω.twoSites (x j - x x_1)) (φ x_1) (φ j)) / 2)
  congr! 5 with i _ j hj
  --> i : Fin N;  a✝ : i ∈ univ;  j : Fin N;  hj : j ∈ {i}ᶜ
  --> ⊢ (mean (ω.matrix x) fun a b => pairElement (fun x => ‖x‖⁻¹) (if ↑i < up ↔ ↑j < up then 1 else 0) (φ i (a i)) (φ j (a j)) (φ i (b i)) (φ j (b j)) * agree {i, j} a b).re = repulsion (fun x => ‖x‖⁻¹) (if ↑i < up ↔ ↑j < up then 1 else 0) (ω.twoSites (x j - x i)) (φ i) (φ j)
  rw [repulsion, ← ω.mean_agree_pair hx (by simpa [eq_comm] using hj)]

end Jellium.Crystal

end Jellium.Upper.Crystal.SlaterCondon

section Jellium.Upper.Crystal.Repulsion

/-!
# The repulsion of two electrons

It is the integral of the potential against a positive pair density, so we may replace Coulomb's
potential by any larger one. If the levels of the two electrons are independent, then they repel
less than their mean charges do.

These are `repulsion_mono` and `repulsion_kronecker_le`.
-/

open MeasureTheory Finset
open scoped Shortcuts ComplexConjugate ComplexOrder Kronecker

namespace Jellium.Crystal

variable {κ : Type} [Fintype κ] {v w : Space → ℝ} {θ : ℝ} {A B : Matrix κ κ ℂ}
  {M : Matrix (κ × κ) (κ × κ) ℂ} {φ χ : κ → Space → ℂ}

theorem hasComplexIntegral_mean {X : Type*} [MeasureSpace X] {F : κ → κ → X → ℂ} {O : κ → κ → ℂ}
    (A : Matrix κ κ ℂ) (h : ∀ s t, HasComplexIntegral (F s t) (O s t)) :
    HasComplexIntegral (fun x => mean A (F · · x)) (mean A O) :=
  .sum fun s _ => .sum fun t _ => (h s t).const_mul _

theorem mean_kronecker (O P : κ → κ → ℂ) :
    mean (A ⊗ₖ B) (fun s t => O s.1 t.1 * P s.2 t.2) = mean A O * mean B P := by
  simp only [mean, sum_mul_sum, Fintype.sum_prod_type, Matrix.kronecker_apply, mul_mul_mul_comm]

variable (A φ) in
/-- The charge density of an electron with the orbitals `φ` and the density matrix `A`. -/
def meanCharge (x : Space) : ℝ := (mean A fun s t => transition (φ s) (φ t) x).re

/-- The mean of the density is real. -/
theorem ofReal_meanCharge (hA : A.PosSemidef) (x : Space) :
    meanCharge A φ x = mean A fun s t => transition (φ s) (φ t) x := by
  have h (s t) : conj (A s t) = A t s := hA.1.apply t s
  refine Complex.conj_eq_iff_re.1 (.trans ?_ sum_comm)
  --> ⊢ (starRingEnd ℂ) (mean A fun s t => transition (φ s) (φ t) x) = ∑ x_1, ∑ y, A y x_1 * (fun s t => transition (φ s) (φ t) x) y x_1
  simp [mean, transition, h, mul_comm]

theorem repulsion_translate (R : Space) :
    repulsion v θ M (fun s x => φ s (x - R)) (fun s x => χ s (x - R)) = repulsion v θ M φ χ := by
  unfold repulsion pairElement
  congr! 5 <;> [skip; congr 1] <;>
    exact interaction_translate (f := transition _ _) (g := transition _ _) R

theorem IsPotential.repulsion_comm (hv : IsPotential v) :
    repulsion v θ (M.submatrix .swap .swap) φ χ = repulsion v θ M χ φ := by
  rw [repulsion, repulsion, ← mean_equiv (M := M) (.prodComm κ κ)]
  --> ⊢ (mean (M.submatrix Prod.swap Prod.swap) fun s t => pairElement v θ (φ s.1) (χ s.2) (φ t.1) (χ t.2)).re = (mean (M.submatrix ⇑(Equiv.prodComm κ κ) ⇑(Equiv.prodComm κ κ)) fun a b => pairElement v θ (χ ((Equiv.prodComm κ κ) a).1) (φ ((Equiv.prodComm κ κ) a).2) (χ ((Equiv.prodComm κ κ) b).1) (φ ((Equiv.prodComm κ κ) b).2)).re
  simp only [pairElement, hv.interaction_comm (transition (φ _) _), Equiv.coe_prodComm,
    Prod.fst_swap, Prod.snd_swap]

/-- The direct term, less `θ` times the exchange term, as one integral. -/
theorem IsPotential.hasComplexIntegral_pairElement (hv : IsPotential v) (θ : ℝ)
    {f g f' g' : Space → ℂ}
    (hf : IsCharge f) (hg : IsCharge g) (hf' : IsCharge f') (hg' : IsCharge g') :
    HasComplexIntegral (fun p : Space × Space =>
        v (p.1 - p.2) * (conj (f p.1 * g p.2) * (f' p.1 * g' p.2 - θ * (f' p.2 * g' p.1))))
      (pairElement v θ f g f' g') :=
  ((hv.hasComplexIntegral (hf.transition hf') (hg.transition hg')).sub
    ((hv.hasComplexIntegral (hf.transition hg') (hg.transition hf')).const_mul θ)).congr fun p => by
      --> ⊢ ↑(v (p.1 - p.2)) * ((starRingEnd ℂ) (f p.1 * g p.2) * (f' p.1 * g' p.2 - ↑θ * (f' p.2 * g' p.1))) = ↑(v (p.1 - p.2)) * (transition f f' p.1 * transition g g' p.2) - ↑θ * (↑(v (p.1 - p.2)) * (transition f g' p.1 * transition g f' p.2))
      simp only [transition, map_mul]
      --> ⊢ ↑(v (p.1 - p.2)) * ((starRingEnd ℂ) (f p.1) * (starRingEnd ℂ) (g p.2) * …) = ↑(v (p.1 - p.2)) * ((starRingEnd ℂ) (f p.1) * f' p.1 * ((starRingEnd ℂ) (g p.2) * g' p.2)) - ↑θ * (↑(v (p.1 - p.2)) * ((starRingEnd ℂ) (f p.1) * g' p.1 * ((starRingEnd ℂ) (g p.2) * f' p.2)))
      ring

/-- The two ways of putting two electrons at two points have a positive total weight. -/
theorem mean_exchange_nonneg (hA : A.PosSemidef) (hθ : θ ∈ Set.Icc 0 1) (a b : κ → ℂ) :
    0 ≤ (mean A fun s t => conj (a s) * (a t - θ * b t) + conj (b s) * (b t - θ * a t)).re := by
  have h (a : κ → ℂ) : 0 ≤ (mean A fun s t => conj (a s) * a t).re :=
    mean_nonneg hA fun c => by rw [mean_pure]; /-> c : κ → ℂ  ⊢ 0 ≤ ((starRingEnd ℂ) (∑ a_1, c a_1 * a a_1) * ∑ b, c b * a b).re -/ exact Complex.re_le_re (star_mul_self_nonneg _)
  refine (add_nonneg (mul_nonneg hθ.1 (h (a - b)))
    (mul_nonneg (sub_nonneg.2 hθ.2) (add_nonneg (h a) (h b)))).trans_eq ?_
  --> ⊢ θ * (mean A fun s t => (starRingEnd ℂ) ((a - b) s) * (a - b) t).re + (1 - θ) * ((mean A fun s t => (starRingEnd ℂ) (a s) * a t).re + (mean A fun s t => (starRingEnd ℂ) (b s) * b t).re) = …
  simp only [← Complex.add_re, ← Complex.re_ofReal_mul, ← mean_add, ← mean_const_mul]
  --> ⊢ (mean A fun a_1 b_1 => ↑θ * ((starRingEnd ℂ) ((a - b) a_1) * (a - b) b_1) + ↑(1 - θ) * ((starRingEnd ℂ) (a a_1) * a b_1 + (starRingEnd ℂ) (b a_1) * b b_1)).re = …
  congr 2 with s t
  --> s t : κ
  --> ⊢ ↑θ * ((starRingEnd ℂ) ((a - b) s) * (a - b) t) + ↑(1 - θ) * ((starRingEnd ℂ) (a s) * a t + (starRingEnd ℂ) (b s) * b t) = …
  push_cast [Pi.sub_apply, map_sub]
  --> ⊢ ↑θ * (((starRingEnd ℂ) (a s) - (starRingEnd ℂ) (b s)) * (a t - b t)) + (1 - ↑θ) * … = …
  ring

variable (hφ : ∀ s, IsCharge (φ s)) (hχ : ∀ s, IsCharge (χ s))
include hφ

theorem isCharge_meanCharge (hA : A.PosSemidef) : IsCharge (meanCharge A φ ·) := by
  simp only [ofReal_meanCharge hA]
  --> ⊢ IsCharge fun x => mean A fun s t => transition (φ s) (φ t) x
  exact .sum fun s => .sum fun t => ((hφ s).transition (hφ t)).const_mul _

theorem integral_mul_meanCharge (hv : LocallyIntegrable v) :
    ∫ x, v x * meanCharge A φ x = (mean A fun s t => ∫ x, v x * transition (φ s) (φ t) x).re := by
  simpa [mean_const_mul, meanCharge] using
    (hasComplexIntegral_mean A fun s t => ⟨((hφ s).transition (hφ t)).integrable_mul hv, rfl⟩).re

include hχ

/-- **A larger potential repels more**, in spite of the exchange term. -/
theorem repulsion_mono (hM : M.PosSemidef) (hθ : θ ∈ Set.Icc 0 1) (hv : IsPotential v)
    (hw : IsPotential w) (h : v ≤ᵐ[volume] w) : repulsion v θ M φ χ ≤ repulsion w θ M φ χ := by
  have pair {v} (hv : IsPotential v) := hasComplexIntegral_mean M fun s t =>
    hv.hasComplexIntegral_pairElement θ (hφ s.1) (hχ s.2) (hφ t.1) (hχ t.2)
  --> pair : ∀ {v : Space → ℝ}, IsPotential v → HasComplexIntegral (fun x => mean M fun x1 x2 => ↑(v (x.1 - x.2)) * ((starRingEnd ℂ) (φ x1.1 x.1 * χ x1.2 x.2) * (φ x2.1 x.1 * χ x2.2 x.2 - ↑θ * (φ x2.1 x.2 * χ x2.2 x.1)))) (mean M fun s t => pairElement v θ (φ s.1) (χ s.2) (φ t.1) (χ t.2))
  have gain := (pair hw).sub (pair hv)
  -- We add the same integral with its two points exchanged.
  rw [← sub_nonneg, ← nonneg_add_self_iff]
  --> ⊢ 0 ≤ repulsion w θ M φ χ - repulsion v θ M φ χ + (repulsion w θ M φ χ - repulsion v θ M φ χ)
  refine (integral_nonneg_of_ae ?_).trans_eq
    (gain.add (gain.comp Measure.measurePreserving_swap)).re
  filter_upwards [(quasiMeasurePreserving_sub volume volume).ae h] with p hp
  --> p : Space × Space;  hp : v (p.1 - p.2) ≤ w (p.1 - p.2)  ⊢ (long)
  simp only [mean_const_mul, Prod.swap, hv.sub_comm p.2, hw.sub_comm p.2, ← sub_mul, ← mul_add,
    ← mean_add, ← Complex.ofReal_sub, Complex.re_ofReal_mul]
  --> ⊢ 0 p ≤ (w (p.1 - p.2) - v (p.1 - p.2)) * (mean M fun a b => (starRingEnd ℂ) (φ a.1 p.1 * χ a.2 p.2) * (φ b.1 p.1 * χ b.2 p.2 - ↑θ * (φ b.1 p.2 * χ b.2 p.1)) + (starRingEnd ℂ) (φ a.1 p.2 * χ a.2 p.1) * (φ b.1 p.2 * χ b.2 p.1 - ↑θ * (φ b.1 p.1 * χ b.2 p.2))).re
  exact mul_nonneg (sub_nonneg.2 hp) (mean_exchange_nonneg hM hθ ..)

variable (hA : A.PosSemidef) (hB : B.PosSemidef)
include hA hB

/-- Without exchange, independent electrons repel as their mean charges do. -/
theorem IsPotential.repulsion_kronecker (hv : IsPotential v) :
    repulsion v 0 (A ⊗ₖ B) φ χ = (interaction v (meanCharge A φ ·) (meanCharge B χ ·)).re := by
  simp only [repulsion, pairElement, Complex.ofReal_zero, zero_mul, sub_zero]
  --> ⊢ (mean … fun s t => interaction v (transition (φ s.1) (φ t.1)) (transition (χ s.2) (χ t.2))).re = …
  refine congrArg _ ((hasComplexIntegral_mean _ fun s t =>
    hv.hasComplexIntegral ((hφ _).transition (hφ _)) ((hχ _).transition (hχ _))).congr
    fun p => ?_).eq.symm
  --> p : Space × Space
  --> ⊢ ↑(v (p.1 - p.2)) * ((fun x => ↑(meanCharge A φ x)) p.1 * (fun x => ↑(meanCharge B χ x)) p.2) = mean … fun x1 x2 => ↑(v (p.1 - p.2)) * (transition (φ x1.1) (φ x2.1) p.1 * transition (χ x1.2) (χ x2.2) p.2)
  simp only [ofReal_meanCharge, hA, hB, ← mean_kronecker, mean_const_mul]

/-- **Exchange lowers the repulsion of independent electrons**, since the exchange term is then a
sum of Coulomb energies of charges. -/
theorem repulsion_kronecker_le (hθ : 0 ≤ θ) :
    repulsion (‖·‖⁻¹) θ (A ⊗ₖ B) φ χ ≤ repulsion (‖·‖⁻¹) 0 (A ⊗ₖ B) φ χ := by
  have charge (s : κ × κ) := (hφ s.1).transition (hχ s.2)
  --> charge : ∀ (s : κ × κ), IsCharge (transition (φ s.1) (χ s.2))
  have h : 0 ≤ (mean (A ⊗ₖ B.transpose) fun s t =>
      interaction (‖·‖⁻¹) (transition (φ s.1) (χ s.2)) (transition (χ t.2) (φ t.1))).re := by
    refine mean_nonneg (hA.kronecker hB.transpose) fun c => (IsCharge.sum (s := univ) fun s =>
      (charge s).const_mul (conj (c s))).interaction_conj_nonneg.trans_eq (congrArg _ ?_)
    --> c : κ × κ → ℂ
    --> ⊢ (interaction (fun x => ‖x‖⁻¹) (fun x => ∑ i, (starRingEnd ℂ) (c i) * transition (φ i.1) (χ i.2) x) fun x => (starRingEnd ℂ) (∑ i, (starRingEnd ℂ) (c i) * transition (φ i.1) (χ i.2) x)) = mean (Matrix.of fun a b => (starRingEnd ℂ) (c a) * c b) …
    refine .trans ?_
      (isPotential_inv.interaction_sum charge (fun _ => (hχ _).transition (hφ _)) _ _ _ c)
    --> ⊢ … = interaction (fun x => ‖x‖⁻¹) (fun x => ∑ i, (starRingEnd ℂ) (c i) * transition (φ i.1) (χ i.2) x) fun x => ∑ j, c j * transition (χ j.2) (φ j.1) x
    simp [transition, mul_comm]
  simp only [repulsion, pairElement, mean_sub, mean_const_mul, Complex.sub_re,
    Complex.re_ofReal_mul]
  refine sub_le_sub_left (mul_le_mul_of_nonneg_right hθ (h.trans_eq (congrArg _ ?_))) _
  --> ⊢ (mean (Matrix.kroneckerMap (fun x1 x2 => x1 * x2) A B.transpose) fun s t => interaction (fun x => ‖x‖⁻¹) (transition (φ s.1) (χ s.2)) (transition (χ t.2) (φ t.1))) = mean … fun a b => interaction (fun x => ‖x‖⁻¹) (transition (φ a.1) (χ b.2)) (transition (χ a.2) (φ b.1))
  simp only [mean, ← Fintype.sum_prod_type']
  --> ⊢ ∑ x, Matrix.kroneckerMap (fun x1 x2 => x1 * x2) A B.transpose x.1 x.2 * interaction (fun x => ‖x‖⁻¹) (transition (φ x.1.1) (χ x.1.2)) (transition (χ x.2.2) (φ x.2.1)) = ∑ x, Matrix.kroneckerMap (fun x1 x2 => x1 * x2) A B x.1 x.2 * interaction (fun x => ‖x‖⁻¹) (transition (φ x.1.1) (χ x.2.2)) (transition (χ x.1.2) (φ x.2.1))
  exact Fintype.sum_bijective (fun p => ((p.1.1, p.2.2), p.2.1, p.1.2))
    (Function.Involutive.bijective fun _ => rfl) _ _ fun _ => rfl

end Jellium.Crystal

end Jellium.Upper.Crystal.Repulsion

section Jellium.Upper.Crystal.Rounding

/-!
# Fractional occupations don't lower a repulsive energy

This is Lieb's argument for Hartree-Fock theory. If two sites of the same kind are partly occupied,
then the energy is concave as we move charge between them. So some minimum has none such.
-/

open Finset Filter Topology
open scoped Shortcuts

namespace Jellium.Crystal

variable {ι β : Type*} [DecidableEq ι] [DecidableEq β] {U : Finset ι} {θ : ι → ℝ}

/-- If occupations add up to an integer, then a fractional one has a partner. -/
theorem exists_ne_fractional {N : ℕ} (hθ : θ ∈ Set.Icc 0 1) (h : ∑ j ∈ U, θ j = N) {i : ι}
    (hi : i ∈ U) (fractional : θ i ∈ Set.Ioo 0 1) : ∃ j ∈ U.erase i, θ j ∈ Set.Ioo 0 1 := by
  by_contra! whole
  --> whole : ∀ j ∈ U.erase i, θ j ∉ Set.Ioo 0 1  ⊢ False
  have (j) (hj : j ∈ U.erase i) : θ j = if θ j = 1 then 1 else 0 := by
    have : 0 ≤ θ j ∧ θ j ≤ 1 := ⟨hθ.1 j, hθ.2 j⟩
    grind
  rw [← add_sum_erase _ _ hi, sum_congr rfl this, sum_boole, ← eq_sub_iff_add_eq] at h
  --> h : θ i = ↑N - ↑(#({x ∈ U.erase i | θ x = 1}))
  rw [h, Set.mem_Ioo, sub_pos, sub_lt_iff_lt_add] at fractional
  --> fractional : ↑(#({x ∈ U.erase i | θ x = 1})) < ↑N ∧ ↑N < 1 + ↑(#({x ∈ U.erase i | θ x = 1}))
  norm_cast at fractional
  --> fractional : #({x ∈ U.erase i | θ x = 1}) < N ∧ N < 1 + #({x ∈ U.erase i | θ x = 1})
  omega

/-- Fractional occupations can be rounded, keeping the number of particles of each kind, without
raising the energy of a field `h` and a repulsion `W`. The hypothesis `hW` holds if that repulsion
is nonnegative, and no site repels itself. -/
theorem exists_rounding (kind : ι → β) (N : β → ℕ) (h : ι → ℝ) {W : ι → ι → ℝ}
    (hW : ∀ i j, W i i + W j j ≤ W i j + W j i) (hθ : θ ∈ Set.Icc 0 1)
    (hN : ∀ b, ∑ i ∈ U with kind i = b, θ i = N b) :
    ∃ S : Finset ι, (∀ b, #{i ∈ S | kind i = b} = N b) ∧
      ∑ i ∈ S, (h i + ∑ j ∈ S, W i j) ≤ ∑ i ∈ U, θ i * (h i + ∑ j ∈ U, θ j * W i j) := by
  let E (θ : ι → ℝ) := ∑ i ∈ U, θ i * (h i + ∑ j ∈ U, θ j * W i j)
  let K := Set.Icc 0 1 ∩ {θ : ι → ℝ | (fun b => ∑ i ∈ U with kind i = b, θ i) = fun b => ↑(N b)}
  have hE : Continuous E := by fun_prop
  have hK : IsCompact K := isCompact_Icc.inter_right (isClosed_eq (by fun_prop) continuous_const)
  -- Take an extreme point `η` of the set of all minima.
  obtain ⟨θ₀, h₀, least⟩ := hK.exists_isMinOn ⟨θ, hθ, funext hN⟩ hE.continuousOn
  --> θ₀ : ι → ℝ;  h₀ : θ₀ ∈ K;  least : IsMinOn E K θ₀
  obtain ⟨η, ⟨⟨hη, count⟩, low⟩, extreme⟩ :=
    (hK.inter_right (isClosed_le hE (continuous_const (y := E θ₀)))).extremePoints_nonempty
      ⟨θ₀, h₀, le_refl (E θ₀)⟩
  --> η : ι → ℝ
  --> extreme : ∀ ⦃x₁ : ι → ℝ⦄, x₁ ∈ K ∩ {b | E b ≤ E θ₀} → ∀ ⦃x₂ : ι → ℝ⦄, x₂ ∈ K ∩ {b | E b ≤ E θ₀} → η ∈ openSegment ℝ x₁ x₂ → x₁ = η
  --> low : η ∈ {b | E b ≤ E θ₀};  hη : η ∈ Set.Icc 0 1
  --> count : η ∈ {θ | (fun b => ∑ i ∈ U with kind i = b, θ i) = fun b => ↑(N b)}
  have range (i) : η i ∈ Set.Icc 0 1 := ⟨hη.1 i, hη.2 i⟩
  -- If it has no fractional occupation, then its occupied sites will do.
  suffices whole : ∀ i ∈ U, η i ∉ Set.Ioo 0 1 by
    --> whole : ∀ i ∈ U, η i ∉ Set.Ioo 0 1
    have key (f : ι → ℝ) : ∑ i ∈ U with η i = 1, f i = ∑ i ∈ U, η i * f i :=
      (sum_filter ..).trans (sum_congr rfl fun i hi => by
        --> f : ι → ℝ;  i : ι;  hi : i ∈ U  ⊢ (if η i = 1 then f i else 0) = η i * f i
        obtain h | h | h := Set.eq_endpoints_or_mem_Ioo_of_mem_Icc (range i)
        --> h : η i = 0
        exacts [by simp [h], by simp [h], (whole i hi h).elim])
    refine ⟨{i ∈ U | η i = 1}, fun b => Nat.cast_injective (R := ℝ) ?_, ?_⟩
    --> b : β  ⊢ ↑(#({i ∈ {i ∈ U | η i = 1} | kind i = b})) = ↑(N b)
    · rw [← sum_boole, key, ← congrFun count b]
      --> ⊢ (∑ i ∈ U, η i * if kind i = b then 1 else 0) = ∑ i ∈ U with kind i = b, η i
      simp [sum_filter]
    --> ⊢ ∑ i ∈ U with η i = 1, (h i + ∑ j ∈ U with η j = 1, W i j) ≤ ∑ i ∈ U, θ i * (h i + ∑ j ∈ U, θ j * W i j)
    · simpa only [key] using le_trans low (least ⟨hθ, funext hN⟩)
  -- Otherwise two sites of one kind are fractional, and we can move some charge either way.
  intro i hi fi
  --> i : ι;  hi : i ∈ U;  fi : η i ∈ Set.Ioo 0 1  ⊢ False
  obtain ⟨j, hj, fj⟩ := exists_ne_fractional hη (congrFun count (kind i)) (by simpa) fi
  --> j : ι;  hj : j ∈ {i_1 ∈ U | kind i_1 = kind i}.erase i;  fj : η j ∈ Set.Ioo 0 1
  obtain ⟨hji, hj, same⟩ : j ≠ i ∧ j ∈ U ∧ kind j = kind i := by simpa using hj
  let d (t : ℝ) (k) := (if k = i then t else 0) - if k = j then t else 0
  obtain ⟨t, ht, small⟩ : ∃ t > 0, t ≤ min (min (η i) (1 - η i)) (min (η j) (1 - η j)) :=
    ⟨_, by simp [fi.1, fi.2, fj.1, fj.2], le_rfl⟩
  have moved (s) (hs : s = t ∨ s = -t) : η + d s ∈ K := by
    refine ⟨forall_and.1 fun k => ?_, .trans (by simp [d, sum_add_distrib, hi, hj, same]) count⟩
    --> k : ι  ⊢ 0 k ≤ (η + d s) k ∧ (η + d s) k ≤ 1 k
    have := range k
    --> this : η k ∈ Set.Icc 0 1
    simp only [le_min_iff, Pi.add_apply, Pi.zero_apply, Pi.one_apply, d] at small ⊢
    --> small : (t ≤ η i ∧ t ≤ 1 - η i) ∧ t ≤ η j ∧ t ≤ 1 - η j
    --> ⊢ 0 ≤ η k + ((if k = i then s else 0) - if k = j then s else 0) ∧ η k + ((if k = i then s else 0) - if k = j then s else 0) ≤ 1
    clear * - this small hs ht
    grind
  -- By concavity both results are minima too, so their midpoint `η` was not extreme.
  have concave : E (η + d t) + E (η + d (-t)) ≤ 2 * E η := by
    simp only [E, d, Pi.add_apply, add_mul, sub_mul, ite_mul, zero_mul, sum_add_distrib,
      sum_sub_distrib, sum_ite_eq', hi, hj, ite_true]
    simp only [mul_add, mul_sub, sum_add_distrib, sum_sub_distrib, neg_mul, mul_neg,
      sum_neg_distrib]
    linear_combination 2 * t ^ 2 * hW i j
  have h₁ : E θ₀ ≤ _ := least (moved t (.inl rfl))
  --> h₁ : E θ₀ ≤ E (η + d t)
  have h₂ : E θ₀ ≤ _ := least (moved (-t) (.inr rfl))
  --> h₂ : E θ₀ ≤ E (η + d (-t))
  have := extreme ⟨moved t (.inl rfl), show E _ ≤ _ by linarith [low.out]⟩
    ⟨moved (-t) (.inr rfl), show E _ ≤ _ by linarith [low.out]⟩
    ⟨1 / 2, 1 / 2, by simp, by simp, add_halves 1, funext fun k => by dsimp [d]; /-> k : ι  ⊢ 1 / 2 * (η k + ((if k = i then t else 0) - if k = j then t else 0)) + 1 / 2 * (η k + ((if k = i then -t else 0) - if k = j then -t else 0)) = η k -/ split_ifs <;> ring⟩
  --> this : η + d t = η
  simpa [d, hji.symm, ht.ne'] using congrFun this i

end Jellium.Crystal

end Jellium.Upper.Crystal.Rounding

section Jellium.Upper.Crystal.Bound

/-!
# The energy of any crystal is an upper bound

The energy per electron has three parts: the kinetic energy, the electrostatic energy of the mean
charge, and the excess of the repulsion of each pair of electrons over that of their mean charges.
To fit the crystal into the background, we first occupy the sites near its surface fractionally, and
then round these occupations.

The result is `Solid.le_energy`. It holds for any state of the levels in which distant sites are
independent, and mentions no certificate.
-/

open MeasureTheory Finset Filter Topology Real Jellium.Math
open scoped Shortcuts ComplexConjugate ComplexOrder Kronecker

namespace Jellium.Crystal

variable {κ : Type} [Fintype κ] [DecidableEq κ] {a e : Fin 3 → Space} {v w : Space → ℝ}
  {n N : ℕ} {up : ℕ → ℕ} {b c ξ H : ℝ} {R : Site} {F U : Finset Site} {θ : Site → ℝ}

variable (κ) in
/-- A crystal with one electron on each site, which keeps to the orbitals of that site. -/
structure Solid where
  /-- A basis of the lattice. -/
  basis : Fin 3 → Space
  /-- The spin of each site, which is 0 for up. -/
  spin : Site →+ ZMod 2
  /-- The orbitals of the origin. -/
  orbital : κ → Space → ℂ
  /-- The joint state of the levels of all the electrons. -/
  state : LatticeState Site κ
  volume_pos : 0 < cellVolume basis
  isOrbital (s : κ) : IsOrbital (orbital s)
  /-- The orbitals of all the sites of one spin are orthonormal. -/
  orthonormal {R : Site} (h : spin R = 0) (s t : κ) :
    overlap (orbital s) (fun x => orbital t (x - position basis R)) = if R = 0 ∧ s = t then 1 else 0

/-- A finite set can be listed with the elements of one kind first. -/
theorem exists_enumeration {α : Type*} (S : Finset α) (p : α → Prop) [DecidablePred p] :
    ∃ x : Fin #S ↪ α, univ.map x = S ∧ ∀ i, i.val < #{a ∈ S | p a} ↔ p (x i) := by
  let key (i : Fin #S) : ℕ := if p (S.equivFin.symm i) then 0 else 1
  let x : Fin #S ↪ α := ((Tuple.sort key).trans S.equivFin.symm).toEmbedding.trans (.subtype _)
  have h : univ.map x = S := by rw [← Finset.map_map, map_univ_equiv]; /-> ⊢ Finset.map (Function.Embedding.subtype fun x => x ∈ S) univ = S -/ exact attach_map_val
  refine ⟨x, h, fun i => ?_⟩
  --> i : Fin #S
  rw [← congrArg (filter p) h, filter_map, card_map]
  --> ⊢ ↑i < #(filter (p ∘ ⇑x) univ) ↔ p (x i)
  convert Tuple.lt_card_le_iff_apply_le_of_monotone (j := i) (a := 0) (Tuple.monotone_sort key) <;>
    simp [key, x]

/-- The mean of two translates of a tiling weight gives half to each of two sublattices. -/
theorem exists_tiling_half (ha : 0 < cellVolume a) {spin : Site →+ ZMod 2} (hR : spin R ≠ 0) :
    ∃ w, IsTilingWeight a 1 w ∧
      ∀ x, HasSum (fun m => if spin m = 0 then w (x - position a m) else 0) (1 / 2) := by
  obtain ⟨w, hw, -⟩ := exists_tiling ha 0
  --> w : Space → ℝ;  hw : IsTilingWeight a 1 w
  have hw' := tiling_translate hw (position a R)
  --> hw' : IsTilingWeight a 1 fun x => w (x - (position a) R)
  refine ⟨fun x => (w x + w (x - position a R)) / 2,
    ⟨(hw.1.add hw'.1).div_const 2, (hw.2.add hw'.2).comp_left (g := (· / 2)) (zero_div 2),
      fun x => div_nonneg (add_nonneg (hw.3 x) (hw'.3 x)) zero_le_two,
      fun x => by simpa using ((hw.4 x).add (hw'.4 x)).div_const 2⟩, fun x => ?_⟩
  --> x : Space
  --> ⊢ HasSum (fun m => if spin m = 0 then (fun x => (w x + w (x - (position a) R)) / 2) (x - (position a) m) else 0) (1 / 2)
  obtain ⟨s, h⟩ := (tiling_hasSum hw x).summable.indicator {m | spin m = 0}
  --> s : ℝ;  h : HasSum ({m | spin m = 0}.indicator fun m => w (x - (position a) m)) s
  have flip : ∀ i j : ZMod 2, j ≠ 0 → (i + j = 0 ↔ i ≠ 0) := by decide
  refine add_sub_cancel s 1 ▸
    ((h.add ((Equiv.addRight R).hasSum_iff.2 ((tiling_hasSum hw x).sub h))).div_const 2).congr_fun
      fun m => ?_
  --> m : Site
  --> ⊢ (if spin m = 0 then … else 0) = ({m | spin m = 0}.indicator (fun m => w (x - (position a) m)) m + ((fun b => w (x - (position a) b) - {m | spin m = 0}.indicator (fun m => w (x - (position a) m)) b) ∘ ⇑(Equiv.addRight R)) m) / 2
  by_cases hm : spin m = 0 <;> simp [flip _ _ hR, hm, hR, sub_sub]

/-- The background's potential, in terms of its charge. -/
theorem interaction_background (he : 0 < cellVolume e) {f : Space → ℂ} (hf : IsCharge f) :
    interaction (‖·‖⁻¹) f ((region e n).indicator fun _ => (cellVolume e : ℂ)⁻¹) =
      ∫ x, f x * backgroundPotential e n x := by
  rw [isPotential_inv.interaction_eq hf (.indicator (isCompact_region e n) _)]
  --> ⊢ ∫ (x : Space), f x * ∫ (y : Space), (region e n).indicator (fun x => (↑(cellVolume e))⁻¹) y * ↑‖x - y‖⁻¹ = …
  congr! 3 with x
  --> x : Space  ⊢ … = ↑(backgroundPotential e n x)
  rw [backgroundPotential_eq n he, ← integral_const_mul, ← integral_complex_ofReal,
    ← integral_indicator (isCompact_region e n).measurableSet]
  --> ⊢ … = ∫ (x_1 : Space), (region e n).indicator (fun x_2 => ↑(1 / cellVolume e * (1 / ‖x - x_2‖))) x_1 ∂volume
  simp [Set.indicator_mul_left]

/-- The Coulomb energy of the net charge has three parts: that of the charge `f`, the background's
own, and their attraction. -/
theorem interaction_sub_background (he : 0 < cellVolume e) {f : Space → ℂ} (hf : IsCharge f) :
    letI g x := f x - (region e n).indicator (fun _ => (cellVolume e : ℂ)⁻¹) x
    interaction (‖·‖⁻¹) g g = interaction (‖·‖⁻¹) f f +
      2 * (backgroundEnergy e n - ∫ x, f x * backgroundPotential e n x) := by
  have hg := IsCharge.indicator (isCompact_region e n) (cellVolume e : ℂ)⁻¹
  --> hg : IsCharge ((region e n).indicator fun x => (↑(cellVolume e))⁻¹)
  have h {f g} := isPotential_inv.hasComplexIntegral (f := f) (g := g)
  --> h : ∀ {f g : Space → ℂ}, IsCharge f → IsCharge g → HasComplexIntegral (fun p => ↑‖p.1 - p.2‖⁻¹ * (f p.1 * g p.2)) (interaction (fun x => ‖x‖⁻¹) f g)
  refine ((((h hf hf).sub (h hf hg)).sub ((h hg hf).sub (h hg hg))).congr
    fun _ => by ring).eq.trans ?_
  --> ⊢ interaction (fun x => ‖x‖⁻¹) f f - interaction (fun x => ‖x‖⁻¹) f ((region e n).indicator fun x => (↑(cellVolume e))⁻¹) - (interaction (fun x => ‖x‖⁻¹) ((region e n).indicator fun x => (↑(cellVolume e))⁻¹) f - interaction (fun x => ‖x‖⁻¹) ((region e n).indicator fun x => (↑(cellVolume e))⁻¹) ((region e n).indicator fun x => (↑(cellVolume e))⁻¹)) = …
  rw [isPotential_inv.interaction_comm (Set.indicator _ _) f, interaction_background he hf,
    interaction_background he hg, backgroundEnergy, integral_Icc_comp_sum_smul_edges n he]
  --> ⊢ (interaction (fun x => ‖x‖⁻¹) f f - …) - ((∫ (x : Space), f x * ↑(backgroundPotential e n x)) - ∫ (x : Space), (region e n).indicator (fun x => (↑(cellVolume e))⁻¹) x * ↑(backgroundPotential e n x)) = interaction (fun x => ‖x‖⁻¹) f f + 2 * (↑((1 / cellVolume e * ∫ (y : Space) in region e n, backgroundPotential e n y) / 2) - ∫ (x : Space), f x * ↑(backgroundPotential e n x))
  simp only [← Set.indicator_mul_left _ _ fun x => (backgroundPotential e n x : ℂ),
    integral_indicator (isCompact_region e n).measurableSet, integral_const_mul,
    integral_complex_ofReal]
  --> ⊢ … - (… - (↑(cellVolume e))⁻¹ * ↑(∫ (x : Space) in region e n, backgroundPotential e n x ∂volume)) = interaction (fun x => ‖x‖⁻¹) f f + 2 * (↑((1 / cellVolume e * ∫ (x : Space) in region e n, backgroundPotential e n x) / 2) - …)
  push_cast
  --> ⊢ … = interaction (fun x => ‖x‖⁻¹) f f + 2 * (1 / ↑(cellVolume e) * ↑(∫ (x : Space) in region e n, backgroundPotential e n x) / 2 - …)
  ring

namespace Solid

variable (C : Solid κ)

/-! ### The parts of the energy -/

/-- The orbitals of the site `m`. -/
noncomputable def orbitalAt (m : Site) (s : κ) (x : Space) : ℂ :=
  C.orbital s (x - position C.basis m)

/-- The mean charge of the electron at the origin. -/
def charge : Space → ℝ := meanCharge C.state.oneSite C.orbital

/-- The kinetic energy of an electron. -/
noncomputable def kineticEnergy : ℝ :=
  (mean C.state.oneSite fun s t => kineticElement (C.orbital s) (C.orbital t)).re

/-- The interaction of the electrons at the origin and at `R`, through the potential `v`. -/
noncomputable def pair (v : Space → ℝ) (R : Site) : ℝ :=
  if R = 0 then 0 else
    repulsion v (if C.spin R = 0 then 1 else 0) (C.state.twoSites R) C.orbital (C.orbitalAt R)

/-- The interaction of the mean charges at the origin and at `R`. -/
noncomputable def direct (v : Space → ℝ) (R : Site) : ℝ :=
  (interaction v (C.charge ·) fun x => C.charge (x - position C.basis R)).re

/-- The energy of exchange and correlation between the origin and `R`. For `R = 0` it cancels the
self-energy of the mean charge. -/
noncomputable def exchangeCorrelation (R : Site) : ℝ := C.pair (‖·‖⁻¹) R - C.direct (‖·‖⁻¹) R

variable (e n) in
/-- The attraction of the background for the electron at `m`. -/
noncomputable def attraction (m : Site) : ℝ :=
  ∫ x, backgroundPotential e n x * C.charge (x - position C.basis m)

theorem isCharge_orbital (s : κ) : IsCharge (C.orbital s) := (C.isOrbital s).isCharge

theorem isCharge_orbitalAt (m : Site) (s : κ) : IsCharge (C.orbitalAt m s) :=
  (C.isCharge_orbital s).comp_sub _

theorem isCharge_charge : IsCharge (C.charge ·) :=
  isCharge_meanCharge C.isCharge_orbital C.state.posSemidef_oneSite

theorem integral_charge : ∫ x, C.charge x = 1 := by
  have h := C.orthonormal (map_zero _)
  --> h : ∀ (s t : κ), (overlap (C.orbital s) fun x => C.orbital t (x - (position C.basis) 0)) = if 0 = 0 ∧ s = t then 1 else 0
  simp only [map_zero, sub_zero, true_and, overlap] at h
  --> h : ∀ (s t : κ), ∫ (x : Space), transition (C.orbital s) (fun x => C.orbital t x) x = if s = t then 1 else 0
  simpa [h, C.state.mean_oneSite, charge] using
    integral_mul_meanCharge (A := C.state.oneSite) C.isCharge_orbital (locallyIntegrable_const 1)

theorem repulsion_orbitalAt (θ : ℝ) (M : Matrix (κ × κ) (κ × κ) ℂ) (m l : Site) :
    repulsion v θ M (C.orbitalAt m) (C.orbitalAt l) =
      repulsion v θ M C.orbital (C.orbitalAt (l - m)) := by
  rw [← repulsion_translate (φ := C.orbital) (position C.basis m)]
  --> ⊢ … = repulsion v θ M (fun s x => C.orbital s (x - (position C.basis) m)) fun s x => C.orbitalAt (l - m) s (x - (position C.basis) m)
  simp +unfoldPartialApp [orbitalAt]

theorem direct_sub (m l : Site) :
    C.direct v (l - m) = (interaction v (fun x => C.charge (x - position C.basis m))
      fun x => C.charge (x - position C.basis l)).re := by
  rw [direct, ← interaction_translate (position C.basis m)]
  --> ⊢ (interaction v … fun x => ↑(C.charge (x - (position C.basis) m - (position C.basis) (l - m)))).re = (interaction v (fun x => ↑(C.charge (x - (position C.basis) m))) …).re
  simp

theorem direct_eq (hv : IsPotential v) :
    C.direct v R = repulsion v 0 (C.state.oneSite ⊗ₖ C.state.oneSite) C.orbital (C.orbitalAt R) :=
  (hv.repulsion_kronecker C.isCharge_orbital (C.isCharge_orbitalAt R) C.state.posSemidef_oneSite
    C.state.posSemidef_oneSite).symm

theorem pair_mono (hv : IsPotential v) (hw : IsPotential w) (h : v ≤ᵐ[volume] w) (R : Site) :
    C.pair v R ≤ C.pair w R := by
  by_cases hR : R = 0 <;> simp only [pair, hR, ite_true, ite_false, le_rfl]
  --> hR : ¬R = 0
  --> ⊢ repulsion v (if C.spin R = 0 then 1 else 0) (C.state.twoSites R) C.orbital (C.orbitalAt R) ≤ repulsion w (if C.spin R = 0 then 1 else 0) (C.state.twoSites R) C.orbital (C.orbitalAt R)
  exact repulsion_mono C.isCharge_orbital (C.isCharge_orbitalAt R)
    (C.state.posSemidef_twoSites R) (by split <;> simp) hv hw h

theorem direct_mono (hv : IsPotential v) (hw : IsPotential w) (h : v ≤ᵐ[volume] w) (R : Site) :
    C.direct v R ≤ C.direct w R := by
  rw [C.direct_eq hv, C.direct_eq hw]
  --> ⊢ repulsion v 0 (Matrix.kroneckerMap (fun x1 x2 => x1 * x2) C.state.oneSite C.state.oneSite) C.orbital (C.orbitalAt R) ≤ repulsion w 0 (Matrix.kroneckerMap (fun x1 x2 => x1 * x2) C.state.oneSite C.state.oneSite) C.orbital (C.orbitalAt R)
  exact repulsion_mono C.isCharge_orbital (C.isCharge_orbitalAt R)
    (C.state.posSemidef_oneSite.kronecker C.state.posSemidef_oneSite) (by simp) hv hw h

theorem pair_nonneg (R : Site) : 0 ≤ C.pair (‖·‖⁻¹) R :=
  .trans (by simp [pair, repulsion, pairElement, interaction, mean]) <|
    C.pair_mono ⟨locallyIntegrable_const 0, by simp⟩ isPotential_inv
      (.of_forall fun _ => by positivity) R

theorem exchangeCorrelation_neg (R : Site) :
    C.exchangeCorrelation (-R) = C.exchangeCorrelation R := by
  refine congrArg₂ (· - ·) ?_ ?_
  --> ⊢ C.pair (fun x => ‖x‖⁻¹) (-R) = C.pair (fun x => ‖x‖⁻¹) R
  · simp only [pair, map_neg, neg_eq_zero, C.state.twoSites_neg, isPotential_inv.repulsion_comm]
    --> ⊢ (if R = 0 then 0 else repulsion (fun x => ‖x‖⁻¹) (if C.spin R = 0 then 1 else 0) (C.state.twoSites R) (C.orbitalAt (-R)) C.orbital) = if R = 0 then 0 else repulsion (fun x => ‖x‖⁻¹) (if C.spin R = 0 then 1 else 0) (C.state.twoSites R) C.orbital (C.orbitalAt R)
    rw [← repulsion_translate (position C.basis R)]
    --> ⊢ (if R = 0 then 0 else repulsion (fun x => ‖x‖⁻¹) (if C.spin R = 0 then 1 else 0) (C.state.twoSites R) (fun s x => C.orbitalAt (-R) s (x - (position C.basis) R)) fun s x => C.orbital s (x - (position C.basis) R)) = …
    simp +unfoldPartialApp [orbitalAt]
  --> ⊢ C.direct (fun x => ‖x‖⁻¹) (-R) = C.direct (fun x => ‖x‖⁻¹) R
  · rw [← zero_sub, direct_sub, isPotential_inv.interaction_comm, ← direct_sub, sub_zero]

/-- Independent sites can be left out. -/
theorem exchangeCorrelation_nonpos (hR : R ≠ 0)
    (h : C.state.twoSites R = C.state.oneSite ⊗ₖ C.state.oneSite) :
    C.exchangeCorrelation R ≤ 0 := by
  rw [exchangeCorrelation, sub_nonpos, C.direct_eq isPotential_inv, pair, ite_eq_right hR, h]
  --> ⊢ repulsion (fun x => ‖x‖⁻¹) (if C.spin R = 0 then 1 else 0) (Matrix.kroneckerMap (fun x1 x2 => x1 * x2) C.state.oneSite C.state.oneSite) C.orbital (C.orbitalAt R) ≤ repulsion (fun x => ‖x‖⁻¹) 0 (Matrix.kroneckerMap (fun x1 x2 => x1 * x2) C.state.oneSite C.state.oneSite) C.orbital (C.orbitalAt R)
  exact repulsion_kronecker_le C.isCharge_orbital (C.isCharge_orbitalAt R)
    C.state.posSemidef_oneSite C.state.posSemidef_oneSite (by positivity)

/-! ### The variational principle -/

/-- The variational principle for any finite set of sites. -/
theorem le_sum (he : 0 < cellVolume e) (S : Finset Site)
    (hc : ∀ ψ, IsState #S #{m ∈ S | C.spin m = 0} ψ → c ≤ energy (potential e n) ψ) :
    c ≤ backgroundEnergy e n +
      ∑ m ∈ S, (C.kineticEnergy - C.attraction e n m + ∑ l ∈ S, C.pair (‖·‖⁻¹) (l - m) / 2) := by
  obtain ⟨x, hS, hx⟩ := exists_enumeration S (C.spin · = 0)
  --> x : Fin #S ↪ Site;  hS : Finset.map x univ = S
  --> hx : ∀ (i : Fin #S), ↑i < #({a ∈ S | C.spin a = 0}) ↔ C.spin (x i) = 0
  have parallel (m l) : (C.spin m = 0 ↔ C.spin l = 0) ↔ C.spin (l - m) = 0 :=
    map_sub C.spin l m ▸ (by decide : ∀ i j : ZMod 2, (i = 0 ↔ j = 0) ↔ j - i = 0) _ _
  refine (C.state.variational he hc x.injective (φ := fun i => C.orbitalAt (x i))
    (fun _ s => (C.isOrbital s).comp_sub _) fun i j h s t => ?_).trans_eq ?_
  --> i j : Fin #S;  h : ↑j < #({m ∈ S | C.spin m = 0}) ↔ ↑i < #({m ∈ S | C.spin m = 0});  s t : κ
  --> ⊢ overlap (C.orbitalAt (x i) s) (C.orbitalAt (x j) t) = if j = i ∧ s = t then 1 else 0
  · rw [Iff.comm, hx, hx, parallel] at h
    --> h : C.spin (x j - x i) = 0
    simpa +unfoldPartialApp [orbitalAt, sub_eq_zero] using
      (overlap_translate (position C.basis (x i))).trans (C.orthonormal h s t)
  --> ⊢ backgroundEnergy e n + ∑ i, ((mean C.state.oneSite fun s t => oneElement e n (C.orbitalAt (x i) s) (C.orbitalAt (x i) t)).re + 1 / 2 * ∑ j ∈ {i}ᶜ, repulsion (fun x => ‖x‖⁻¹) (if ↑i < #({m ∈ S | C.spin m = 0}) ↔ ↑j < #({m ∈ S | C.spin m = 0}) then 1 else 0) (C.state.twoSites (x j - x i)) (C.orbitalAt (x i)) (C.orbitalAt (x j))) = …
  conv_rhs => rw [← hS]
  --> ⊢ … = backgroundEnergy e n + ∑ m ∈ Finset.map x univ, (… + ∑ l ∈ Finset.map x univ, C.pair (fun x => ‖x‖⁻¹) (l - m) / 2)
  simp only [sum_map, hx, parallel, repulsion_orbitalAt, mul_sum]
  congr! 3 with i
  --> i : Fin #S;  a✝ : i ∈ univ  ⊢ … = C.kineticEnergy - attraction e n C (x i)
  · simp only [oneElement, mean_sub, Complex.sub_re,
      ← integral_mul_meanCharge (C.isCharge_orbitalAt _) (locallyIntegrable_backgroundPotential he)]
    --> ⊢ (mean C.state.oneSite fun a b => kineticElement (C.orbitalAt (x i) a) (C.orbitalAt (x i) b)).re - ∫ (x_1 : Space), backgroundPotential e n x_1 * meanCharge C.state.oneSite (C.orbitalAt (x i)) x_1 = …
    unfold orbitalAt
    --> ⊢ (mean C.state.oneSite fun a b => kineticElement (fun x_1 => C.orbital a (x_1 - (position C.basis) (x i))) fun x_1 => C.orbital b (x_1 - (position C.basis) (x i))).re - ∫ (x_1 : Space), backgroundPotential e n x_1 * meanCharge C.state.oneSite (fun s x_2 => C.orbital s (x_2 - (position C.basis) (x i))) x_1 = …
    simp only [kineticElement_translate]
    --> ⊢ (mean C.state.oneSite fun a b => kineticElement (C.orbital a) (C.orbital b)).re - … = …
    rfl
  --> i : Fin #S;  a✝ : i ∈ univ
  --> ⊢ ∑ i_1 ∈ {i}ᶜ, 1 / 2 * repulsion (fun x => ‖x‖⁻¹) (if C.spin (x i_1 - x i) = 0 then 1 else 0) (C.state.twoSites (x i_1 - x i)) C.orbital (C.orbitalAt (x i_1 - x i)) = ∑ x_1, C.pair (fun x => ‖x‖⁻¹) (x x_1 - x i) / 2
  · refine sum_subset_zero_on_sdiff (subset_univ _) (by simp [pair]) fun j hj => ?_
    --> j : Fin #S;  hj : j ∈ {i}ᶜ
    --> ⊢ 1 / 2 * repulsion (fun x => ‖x‖⁻¹) (if C.spin (x j - x i) = 0 then 1 else 0) (C.state.twoSites (x j - x i)) C.orbital (C.orbitalAt (x j - x i)) = C.pair (fun x => ‖x‖⁻¹) (x j - x i) / 2
    rw [pair, ite_eq_right (c := x j - x i = 0) (by simpa [sub_eq_zero] using hj),
      one_div_mul_eq_div]

variable (he : cellVolume e = cellVolume C.basis)
include he

/-- By Plancherel's theorem, the classical energy of the sites' mean charges and the background is
one integral over wave vectors. -/
theorem integral_netCharge :
    (∫ q, coulombHat q * ‖hat (netCharge C.basis C.charge (region e n) U θ) q‖ ^ 2) =
      (2 * π) ^ 3 * (∑ m ∈ U, ∑ l ∈ U, θ m * θ l * C.direct (‖·‖⁻¹) (l - m) +
        2 * (backgroundEnergy e n - ∑ m ∈ U, θ m * C.attraction e n m)) := by
  have positive := he ▸ C.volume_pos
  --> positive : 0 < cellVolume e
  have h (m) := C.isCharge_charge.comp_sub (position C.basis m)
  --> h : ∀ (m : Site), IsCharge fun x => ↑(C.charge (x - (position C.basis) m))
  have real (x) : conj (netCharge C.basis C.charge (region e n) U θ x) =
      netCharge C.basis C.charge (region e n) U θ x := by
    by_cases hx : x ∈ region e n <;> simp [netCharge, latticeCharge, hx]
  rw [(C.isCharge_charge.netCharge (isCompact_region e n)).interaction_conj.2, funext real]
  --> ⊢ (2 * π) ^ 3 * (interaction (fun x => ‖x‖⁻¹) … (netCharge C.basis C.charge (region e n) U θ)).re = …
  unfold netCharge
  --> ⊢ (2 * π) ^ 3 * (interaction (fun x => ‖x‖⁻¹) (fun x => latticeCharge C.basis C.charge U θ x - (region e n).indicator (fun x => (↑(cellVolume C.basis))⁻¹) x) fun x => latticeCharge C.basis C.charge U θ x - (region e n).indicator (fun x => (↑(cellVolume C.basis))⁻¹) x).re = …
  rw [← he, interaction_sub_background positive C.isCharge_charge.latticeCharge]
  --> ⊢ (2 * π) ^ 3 * (interaction (fun x => ‖x‖⁻¹) (latticeCharge C.basis C.charge U θ) (latticeCharge C.basis C.charge U θ) + 2 * (↑(backgroundEnergy e n) - ∫ (x : Space), … * ↑(backgroundPotential e n x))).re = …
  unfold latticeCharge
  --> ⊢ (2 * π) ^ 3 * ((interaction (fun x => ‖x‖⁻¹) (fun x => ∑ m ∈ U, ↑(θ m) * ↑(C.charge (x - (position C.basis) m))) fun x => ∑ m ∈ U, ↑(θ m) * ↑(C.charge (x - (position C.basis) m))) + 2 * (↑(backgroundEnergy e n) - ∫ (x : Space), (∑ m ∈ U, ↑(θ m) * ↑(C.charge (x - (position C.basis) m))) * ↑(backgroundPotential e n x))).re = …
  simp only [isPotential_inv.interaction_sum h h, sum_mul, mul_assoc _ (C.charge _ : ℂ),
    mul_comm (C.charge _ : ℂ)]
  --> ⊢ (2 * π) ^ 3 * ((∑ i ∈ U, ∑ j ∈ U, ↑(θ i) * ↑(θ j) * interaction (fun x => ‖x‖⁻¹) (fun x => ↑(C.charge (x - (position C.basis) i))) fun x => ↑(C.charge (x - (position C.basis) j))) + 2 * (↑(backgroundEnergy e n) - ∫ (x : Space), ∑ x_1 ∈ U, ↑(θ x_1) * (↑(backgroundPotential e n x) * ↑(C.charge (x - (position C.basis) x_1))))).re = …
  rw [integral_finsetSum _ fun m _ =>
    ((h m).integrable_mul (locallyIntegrable_backgroundPotential positive)).const_mul _]
  --> ⊢ (2 * π) ^ 3 * (… + 2 * (↑(backgroundEnergy e n) - ∑ i ∈ U, ∫ (a : Space), ↑(θ i) * (↑(backgroundPotential e n a) * ↑(C.charge (a - (position C.basis) i))))).re = …
  simp only [← Complex.ofReal_mul, integral_complex_ofReal, integral_const_mul]
  --> ⊢ (2 * π) ^ 3 * ((∑ x ∈ U, ∑ x_1 ∈ U, ↑(θ x * θ x_1) * interaction (fun x => ‖x‖⁻¹) (fun x_2 => ↑(C.charge (x_2 - (position C.basis) x))) fun x => ↑(C.charge (x - (position C.basis) x_1))) + 2 * (↑(backgroundEnergy e n) - ∑ x ∈ U, ↑(θ x * ∫ (a : Space), backgroundPotential e n a * C.charge (a - (position C.basis) x)))).re = …
  simp [direct_sub, attraction]

-- We keep only the pairs whose separations lie in `F`.
variable (hF : ∀ R ∉ F, C.exchangeCorrelation R ≤ 0)
include hF

/-- The variational principle for fractional occupations. -/
theorem le_of_occupation {up : ℕ} (hθ : θ ∈ Set.Icc 0 1) (hN : ∑ m ∈ U, θ m = N)
    (hup : ∑ m ∈ U with C.spin m = 0, θ m = up)
    (hc : ∀ ψ, IsState N up ψ → c ≤ energy (potential e n) ψ) :
    c ≤ C.kineticEnergy * N +
      2⁻¹ * (((2 * π) ^ 3)⁻¹ *
          (∫ q, coulombHat q * ‖hat (netCharge C.basis C.charge (region e n) U θ) q‖ ^ 2) +
        ∑ R ∈ F, C.exchangeCorrelation R * pairCount U θ R) := by
  obtain ⟨down, rfl⟩ := Nat.exists_eq_add_of_le <| Nat.cast_le.1 <|
    hN ▸ hup ▸ sum_le_sum_of_subset_of_nonneg (filter_subset ..) fun m _ _ => hθ.1 m
  -- Round the occupations within each spin.
  --> down : ℕ;  hN : ∑ m ∈ U, θ m = ↑(up + down)
  --> hc : ∀ (ψ : (Fin (up + down) → Space) → ℝ), IsState (up + down) up ψ → c ≤ energy (potential e n) ψ
  --> ⊢ c ≤ C.kineticEnergy * ↑(up + down) + …
  obtain ⟨S, count, lower⟩ :=
    exists_rounding (U := U) (fun m => decide (C.spin m = 0)) (cond · up down)
      (C.kineticEnergy - C.attraction e n ·) (W := fun m l => C.pair (‖·‖⁻¹) (l - m) / 2)
      (fun m l => by grw [← C.pair_nonneg (l - m), ← C.pair_nonneg (m - l)]; simp [pair]) hθ
      (by simpa [hup] using (sum_filter_add_sum_filter_not U (C.spin · = 0) θ).trans hN)
  --> S : Finset Site
  --> count : ∀ (b : Bool), #({i ∈ S | decide (C.spin i = 0) = b}) = bif b then up else down
  --> lower : ∑ i ∈ S, (C.kineticEnergy - attraction e n C i + ∑ j ∈ S, C.pair (fun x => ‖x‖⁻¹) (j - i) / 2) ≤ ∑ i ∈ U, θ i * (C.kineticEnergy - attraction e n C i + ∑ j ∈ U, θ j * (C.pair (fun x => ‖x‖⁻¹) (j - i) / 2))
  obtain ⟨rfl, rfl⟩ : #{m ∈ S | ¬C.spin m = 0} = down ∧ #{m ∈ S | C.spin m = 0} = up := by
    simpa using count
  -- The pairs outside `F` only lower the energy.
  --> ⊢ c ≤ C.kineticEnergy * ↑(#({m ∈ S | C.spin m = 0}) + #({m ∈ S | ¬C.spin m = 0})) + …
  have near : ∑ m ∈ U, ∑ l ∈ U, θ m * θ l * C.exchangeCorrelation (l - m) ≤
      ∑ R ∈ F, C.exchangeCorrelation R * pairCount U θ R := by
    simp only [pairCount, mul_sum, sum_comm (s := F), mul_ite, mul_zero, sum_ite_eq]
    --> ⊢ … ≤ ∑ x ∈ U, ∑ x_1 ∈ U, if x_1 - x ∈ F then C.exchangeCorrelation (x_1 - x) * (θ x * θ x_1) else 0
    gcongr with m _ l _
    --> m : Site;  a✝¹ : m ∈ U;  l : Site;  a✝ : l ∈ U
    --> ⊢ … ≤ if l - m ∈ F then C.exchangeCorrelation (l - m) * (θ m * θ l) else 0
    split_ifs with h
    --> h : l - m ∈ F
    --> ⊢ θ m * θ l * C.exchangeCorrelation (l - m) ≤ C.exchangeCorrelation (l - m) * (θ m * θ l)
    exacts [(mul_comm ..).le,
      mul_nonpos_of_nonneg_of_nonpos (mul_nonneg (hθ.1 m) (hθ.1 l)) (hF _ h)]
  rw [card_filter_add_card_filter_not] at hc
  --> hc : ∀ (ψ : (Fin #S → Space) → ℝ), IsState (#S) (#({m ∈ S | C.spin m = 0})) ψ → c ≤ energy (potential e n) ψ
  grw [C.le_sum (he ▸ C.volume_pos) S hc, lower, ← near, C.integral_netCharge he,
    inv_mul_cancel_left₀ (by positivity), ← hN]
  --> ⊢ backgroundEnergy e n + ∑ i ∈ U, θ i * (C.kineticEnergy - attraction e n C i + ∑ j ∈ U, θ j * (C.pair (fun x => ‖x‖⁻¹) (j - i) / 2)) ≤ C.kineticEnergy * ∑ m ∈ U, θ m + 2⁻¹ * (∑ m ∈ U, ∑ l ∈ U, θ m * θ l * C.direct (fun x => ‖x‖⁻¹) (l - m) + 2 * (backgroundEnergy e n - ∑ m ∈ U, θ m * attraction e n C m) + ∑ m ∈ U, ∑ l ∈ U, θ m * θ l * C.exchangeCorrelation (l - m))
  simp only [exchangeCorrelation, mul_add, mul_sub, sum_add_distrib, sum_sub_distrib, ← sum_mul,
    mul_assoc, ← mul_sum, ← mul_div_assoc, ← sum_div]
  linarith

-- `H` bounds the sum over the reciprocal lattice.
variable (hH : ∀ S : Finset Space,
  (∀ G ∈ S, IsReciprocal C.basis G) → ∑ G ∈ S, coulombHat G * ‖hat (C.charge ·) G‖ ^ 2 ≤ H)
include hH

/-- The limit of large size, given a tiling weight that puts the share `ξ` on spin up. -/
theorem le_of_tiling (hw : IsTilingWeight C.basis 1 w)
    (hξ : ∀ x, HasSum (fun m => if C.spin m = 0 then w (x - position C.basis m) else 0) ξ)
    (hup : ∃ᶠ n : ℕ in atTop, up n = n ^ 3 * ξ) (hb : IsLowerBound e up b) :
    b ≤ C.kineticEnergy + (H / cellVolume C.basis + ∑ R ∈ F, C.exchangeCorrelation R) / 2 := by
  have ha := C.volume_pos
  -- Translate the tiling to the centre of a site's charge, so that the cells have no dipole.
  --> ha : 0 < cellVolume C.basis
  wlog centre : ∫ x, (w x / cellVolume C.basis) • x = ∫ x, C.charge x • x generalizing w
  --> this : ∀ {w : Space → ℝ}, IsTilingWeight C.basis 1 w → (∀ (x : Space), HasSum (fun m => if C.spin m = 0 then w (x - (position C.basis) m) else 0) ξ) → ∫ (x : Space), (w x / cellVolume C.basis) • x = ∫ (x : Space), C.charge x • x → b ≤ C.kineticEnergy + (H / cellVolume C.basis + ∑ R ∈ F, C.exchangeCorrelation R) / 2
  --> centre : ¬∫ (x : Space), (w x / cellVolume C.basis) • x = ∫ (x : Space), C.charge x • x
  · let z := (∫ x, C.charge x • x) - ∫ x, (w x / cellVolume C.basis) • x
    refine this (tiling_translate hw z)
      (fun x => by simpa only [sub_right_comm] using hξ (x - z)) ?_
    --> ⊢ ∫ (x : Space), (w (x - z) / cellVolume C.basis) • x = ∫ (x : Space), C.charge x • x
    rw [← integral_add_right_eq_self _ z]
    --> ⊢ ∫ (x : Space), (w (x + z - z) / cellVolume C.basis) • (x + z) ∂volume = ∫ (x : Space), C.charge x • x
    simp only [add_sub_cancel_right, smul_add]
    --> ⊢ ∫ (x : Space), (w x / cellVolume C.basis) • x + (w x / cellVolume C.basis) • z ∂volume = ∫ (x : Space), C.charge x • x
    rw [integral_add ((isCharge_tiling hw _).integrable_smul continuous_id')
        ((isCharge_tiling hw _).integrable_smul continuous_const),
      integral_smul_const, integral_tiling_div ha hw, one_smul, add_sub_cancel]
  -- Per site, each of the three energies is at most about its value in the bulk.
  --> centre : ∫ (x : Space), (w x / cellVolume C.basis) • x = ∫ (x : Space), C.charge x • x
  choose U hU using fun n => exists_cover ha hw (isCompact_region e n)
  --> U : ℕ → Finset Site;  hU : ∀ (n : ℕ), ∀ x ∈ region e n, ∀ m ∉ U n, w (x - (position C.basis) m) = 0
  have pairs := tendsto_finsetSum F fun R _ =>
    (tendsto_pairCount ha he hw hU R).const_mul (C.exchangeCorrelation R)
  --> pairs : Tendsto (fun b => ∑ c ∈ F, C.exchangeCorrelation c * (pairCount (U b) (occupation C.basis w (region e b)) c / ↑b ^ 3)) atTop (𝓝 (∑ c ∈ F, C.exchangeCorrelation c * 1))
  simp only [← mul_div_assoc, ← sum_div, mul_one] at pairs
  --> pairs : Tendsto (fun b => (∑ i ∈ F, C.exchangeCorrelation i * pairCount (U b) (occupation C.basis w (region e b)) i) / ↑b ^ 3) atTop (𝓝 (∑ x ∈ F, C.exchangeCorrelation x))
  have total := (BulkLE.cube C.kineticEnergy).add <|
    (((bulkLE_netCharge ha he hw hU C.isCharge_charge C.integral_charge centre hH).const_mul
      (c := ((2 * π) ^ 3)⁻¹) (by positivity)).add (.of_tendsto pairs)).const_mul (inv_pos.2 two_pos)
  -- So if `b` were higher, a large enough crystal would violate the variational principle.
  --> total : BulkLE (fun n => C.kineticEnergy * ↑n ^ 3 + 2⁻¹ * ((((2 * π) ^ 3)⁻¹ * ∫ (q : Space), coulombHat q * ‖hat (netCharge C.basis C.charge (region e n) (U n) (occupation C.basis w (region e n))) q‖ ^ 2) + ∑ i ∈ F, C.exchangeCorrelation i * pairCount (U n) (occupation C.basis w (region e n)) i)) (C.kineticEnergy + 2⁻¹ * (((2 * π) ^ 3)⁻¹ * (H * ((2 * π) ^ 3 / cellVolume C.basis)) + ∑ x ∈ F, C.exchangeCorrelation x))
  by_contra! h
  --> h : C.kineticEnergy + (H / cellVolume C.basis + ∑ R ∈ F, C.exchangeCorrelation R) / 2 < b  ⊢ False
  obtain ⟨n, hup, hb, hn, small⟩ := (hup.and_eventually
    (Eventually.and hb ((eventually_gt_atTop 0).and (total b (h.trans_eq' (by field)))))).exists
  --> n : ℕ;  hup : ↑(up n) = ↑n ^ 3 * ξ
  --> hb : ∀ (ψ : (Fin (n ^ 3) → Space) → ℝ), IsState (n ^ 3) (up n) ψ → ↑n ^ 3 * b ≤ energy (potential e n) ψ
  --> hn : 0 < n
  --> small : (fun n => C.kineticEnergy * ↑n ^ 3 + 2⁻¹ * ((((2 * π) ^ 3)⁻¹ * ∫ (q : Space), coulombHat q * ‖hat (netCharge C.basis C.charge (region e n) (U n) (occupation C.basis w (region e n))) q‖ ^ 2) + ∑ i ∈ F, C.exchangeCorrelation i * pairCount (U n) (occupation C.basis w (region e n)) i)) n / ↑n ^ 3 < b
  rw [div_lt_iff₀' (by positivity)] at small
  --> small : … < ↑n ^ 3 * b
  have count := (sum_occupation_region ha he hw hU n).trans (Nat.cast_pow n 3).symm
  --> count : ∑ m ∈ U n, occupation C.basis w (region e n) m = ↑(n ^ 3)
  refine small.not_ge <|
    (C.le_of_occupation he hF (occupation_mem ha hw) count ?_ hb).trans_eq (by rw [Nat.cast_pow])
  -- That crystal has the required number of up spins.
  --> ⊢ ∑ m ∈ U n with C.spin m = 0, occupation C.basis w (region e n) m = ↑(up n)
  rw [sum_occupation ha hw (isCompact_region e n) (ξ := ξ) fun x hx =>
      (sum_filter ..).trans <|
        (hasSum_sum_of_ne_finset_zero fun m hm => by simp [hU n x hx m hm]).unique (hξ x),
    volume_real_region n (he ▸ ha), he, hup]
  --> ⊢ ↑n ^ 3 * cellVolume C.basis * (ξ / cellVolume C.basis) = ↑n ^ 3 * ξ
  field

/-- **The energy of a crystal is an upper bound.** That of a ferromagnet holds for every
polarisation, and that of an antiferromagnet for the unpolarised gas. -/
theorem le_energy (hup : C.spin = 0 ∨ up = (· ^ 3 / 2)) (hb : IsLowerBound e up b) :
    b ≤ C.kineticEnergy + (H / cellVolume C.basis + ∑ R ∈ F, C.exchangeCorrelation R) / 2 := by
  -- A wave function that is antisymmetric in all the electrons is allowed at any polarisation.
  by_cases h : C.spin = 0
  --> h : C.spin = 0
  · obtain ⟨w, hw, -⟩ := exists_tiling C.volume_pos 0
    --> w : Space → ℝ;  hw : IsTilingWeight C.basis 1 w
    exact C.le_of_tiling he hF hH hw (ξ := 1) (up := (· ^ 3)) (by simpa [h] using tiling_hasSum hw)
      (.of_forall (by simp)) <| Eventually.mono hb fun n h ψ hψ =>
        h ψ ⟨hψ.1, hψ.2.1, fun i j hij _ => hψ.2.2.1 i j hij (by simp), hψ.2.2.2⟩
  -- In an antiferromagnet, each spin gets half of the tiling, and we take the even sizes.
  --> h : ¬C.spin = 0
  obtain ⟨R, hR⟩ := DFunLike.ne_iff.1 h
  --> R : Site;  hR : C.spin R ≠ 0 R
  obtain ⟨w, hw, half⟩ := exists_tiling_half C.volume_pos hR
  --> w : Space → ℝ;  hw : IsTilingWeight C.basis 1 w
  --> half : ∀ (x : Space), HasSum (fun m => if C.spin m = 0 then w (x - (position C.basis) m) else 0) (1 / 2)
  refine C.le_of_tiling he hF hH hw half (Nat.frequently_even.mono fun n hn => ?_) hb
  --> n : ℕ;  hn : Even n  ⊢ ↑(up n) = ↑n ^ 3 * (1 / 2)
  rw [hup.resolve_left h, Nat.cast_div_charZero (hn.two_dvd.pow three_ne_zero)]
  --> ⊢ ↑(n ^ 3) / ↑2 = ↑n ^ 3 * (1 / 2)
  push_cast
  --> ⊢ ↑n ^ 3 / 2 = ↑n ^ 3 * (1 / 2)
  ring

end Solid

end Jellium.Crystal

end Jellium.Upper.Crystal.Bound

/-!
----------------------------------------------------------------------------------------------------
# Chapter 4. Integrals along lines

For products of splines, and sums of Gaussians in place of `1 / r`, all the integrals are finite
sums.

* `Crystal.Separable`: Sums of products along the axes
* `Crystal.Kernel`: Coulomb's potential as a sum of Gaussians
* `Crystal.Splines`: Integrals of linear splines
-/

section Jellium.Upper.Crystal.Separable

/-!
# Sums of products along the axes

Matrix elements are linear in each orbital. If the orbitals and the potential are products of
functions of one coordinate each, then they are products of integrals along lines.

The main statements are `IsPotential.pairElement_mix` and `interaction_separable`.
-/

open MeasureTheory Finset Real
open scoped Shortcuts ComplexConjugate

namespace Jellium.Crystal

section Mixtures

variable {ι : Type*} (S : Finset ι) (a b : ι → ℂ) {φ χ : ι → Space → ℂ}

/-! ### Linear combinations -/

variable (φ) in
/-- A linear combination of orbitals. -/
def mix (x : Space) : ℂ := ∑ p ∈ S, a p * φ p x

theorem transition_mix (x : Space) :
    transition (mix S a φ) (mix S b χ) x =
      ∑ p ∈ S, ∑ q ∈ S, conj (a p) * b q * transition (φ p) (χ q) x := by
  simp only [transition, mix, map_sum, sum_mul_sum, map_mul, mul_mul_mul_comm]

theorem overlap_mix (hφ : ∀ p, IsCharge (φ p)) (hχ : ∀ p, IsCharge (χ p)) :
    overlap (mix S a φ) (mix S b χ) = ∑ p ∈ S, ∑ q ∈ S, conj (a p) * b q * overlap (φ p) (χ q) :=
  (HasComplexIntegral.congr
    (.sum fun p _ => .sum fun q _ => .const_mul ⟨((hφ p).transition (hχ q)).integrable, rfl⟩ _)
    (transition_mix S a b)).eq

theorem overlap_congr {f f' g g' : Space → ℂ} (hf : f =ᵐ[volume] f') (hg : g =ᵐ[volume] g') :
    overlap f g = overlap f' g' :=
  integral_congr_ae ((hf.fun_comp conj).mul hg)

theorem kineticElement_mix (hφ : ∀ p, IsOrbital (φ p)) :
    kineticElement (mix S a φ) (mix S b φ) =
      ∑ p ∈ S, ∑ q ∈ S, conj (a p) * b q * kineticElement (φ p) (φ q) := by
  have h (k a) : partialDeriv k (mix S a φ) =ᵐ[volume] mix S a fun p => partialDeriv k (φ p) :=
    (S.eventually_all.2 fun p _ => (hφ p).ae_hasLineDerivAt k).mono fun x h =>
      (HasDerivAt.fun_sum fun p hp => .const_mul _ (h p hp)).deriv
  have charge (k p) := (hφ p).isCharge_partialDeriv k
  --> charge : ∀ (k : Fin 3) (p : ι), IsCharge (partialDeriv k (φ p))
  simp only [kineticElement, overlap_congr (h _ a) (h _ b), overlap_mix _ _ _ (charge _) (charge _),
    mul_sum, sum_comm (s := (univ : Finset (Fin 3))), mul_left_comm (1 / 2 : ℂ)]

/-- The four-index transformation of the two-electron integrals, from a basis to mixed orbitals. -/
theorem IsPotential.pairElement_mix {v : Space → ℝ} (hv : IsPotential v) (θ : ℝ) (c d : ι → ℂ)
    (hφ : ∀ p, IsCharge (φ p)) (hχ : ∀ p, IsCharge (χ p)) :
    pairElement v θ (mix S a φ) (mix S b χ) (mix S c φ) (mix S d χ) =
      ∑ p ∈ S, conj (a p) * ∑ P ∈ S,
        conj (b P) * ∑ q ∈ S, c q * ∑ Q ∈ S, d Q * pairElement v θ (φ p) (χ P) (φ q) (χ Q) := by
  have h {φ : ι → _} (h : ∀ p, IsCharge (φ p)) (a) : IsCharge (mix S a φ) :=
    .sum fun p => (h p).const_mul _
  refine (hv.hasComplexIntegral_pairElement θ (h hφ a) (h hχ b) (h hφ c) (h hχ d)).eq.symm.trans
    (HasComplexIntegral.congr
      (.sum fun p _ => .const_mul
        (.sum fun P _ => .const_mul (.sum fun q _ =>
          .const_mul (.sum fun Q _ =>
            .const_mul (hv.hasComplexIntegral_pairElement θ (hφ p) (hχ P) (hφ q) (hχ Q)) _) _) _) _)
      fun x => ?_).eq
  --> x : Space × Space
  --> ⊢ ↑(v (x.1 - x.2)) * ((starRingEnd ℂ) (mix S a φ x.1 * mix S b χ x.2) * (mix S c φ x.1 * mix S d χ x.2 - ↑θ * (mix S c φ x.2 * mix S d χ x.1))) = ∑ i ∈ S, (starRingEnd ℂ) (a i) * ∑ i_1 ∈ S, (starRingEnd ℂ) (b i_1) * ∑ i_2 ∈ S, c i_2 * ∑ i_3 ∈ S, d i_3 * (↑(v (x.1 - x.2)) * ((starRingEnd ℂ) (φ i x.1 * χ i_1 x.2) * (φ i_2 x.1 * χ i_3 x.2 - ↑θ * (φ i_2 x.2 * χ i_3 x.1))))
  simp only [mix, sum_mul_sum, map_sum]
  --> ⊢ ↑(v (x.1 - x.2)) * ((∑ x_1 ∈ S, ∑ x_2 ∈ S, (starRingEnd ℂ) (a x_1 * φ x_1 x.1 * (b x_2 * χ x_2 x.2))) * (∑ i ∈ S, ∑ j ∈ S, c i * φ i x.1 * (d j * χ j x.2) - ↑θ * ∑ i ∈ S, ∑ j ∈ S, c i * φ i x.2 * (d j * χ j x.1))) = …
  simp only [sum_mul]
  --> ⊢ ↑(v (x.1 - x.2)) * ∑ x_1 ∈ S, ∑ i ∈ S, (starRingEnd ℂ) (a x_1 * φ x_1 x.1 * (b i * χ i x.2)) * … = …
  simp only [mul_sum, ← sum_sub_distrib, map_mul]
  congr! 4
  --> x✝³ : ι;  a✝³ : x✝³ ∈ S;  x✝² : ι;  a✝² : x✝² ∈ S;  x✝¹ : ι;  a✝¹ : x✝¹ ∈ S;  x✝ : ι;  a✝ : x✝ ∈ S
  --> ⊢ (long)
  ring

end Mixtures

variable {f g : Fin 3 → ℝ → ℝ} {K : ℝ → ℝ}

/-! ### Products -/

variable (f) in
/-- The product of one real function of each coordinate. -/
def separable (x : Space) : ℂ := ∏ k, (f k (x k) : ℂ)

theorem integral_prod_axes (F : Fin 3 → ℝ → ℂ) : ∫ x : Space, ∏ k, F k (x k) = ∏ k, ∫ t, F k t :=
  ((EuclideanSpace.volume_preserving_symm_measurableEquiv_toLp _).integral_comp' _).trans
    (integral_fintype_prod_volume_eq_prod F)

theorem ae_axis {p : ℝ → Prop} (h : ∀ᵐ t, p t) (k : Fin 3) : ∀ᵐ x : Space, p (x k) :=
  (PiLp.volume_preserving_ofLp _).quasiMeasurePreserving.ae
    ((Measure.quasiMeasurePreserving_eval (fun _ => volume) k).ae h)

/-- The product of an even, locally integrable function of each coordinate is a potential. -/
theorem isPotential_prod (hK : ∀ a b, IntervalIntegrable K volume a b) (even : ∀ t, K (-t) = K t) :
    IsPotential fun x => ∏ k, K (x k) := by
  refine ⟨fun x => ?_, by simp [even]⟩
  --> x : Space  ⊢ IntegrableAtFilter (fun x => ∏ k, K (x.ofLp k)) (nhds x) volume
  have h := Integrable.fintype_prod fun k => (hK (x k - 1) (x k + 1)).1
  --> h : Integrable (fun x => ∏ i, K (x i)) (Measure.pi fun k => volume.restrict (Set.Ioc (x.ofLp k - 1) (x.ofLp k + 1)))
  rw [← Measure.restrict_pi_pi] at h
  --> h : Integrable (fun x => ∏ i, K (x i)) ((Measure.pi fun k => volume).restrict (Set.univ.pi fun i => Set.Ioc (x.ofLp i - 1) (x.ofLp i + 1)))
  exact ⟨_, (PiLp.continuous_ofLp ..).continuousAt
      (set_pi_mem_nhds Set.finite_univ fun k _ => Ioc_mem_nhds (sub_one_lt _) (lt_add_one _)),
    ((PiLp.volume_preserving_ofLp _).restrict_preimage
      (.univ_pi fun _ => measurableSet_Ioc)).integrable_comp_of_integrable h⟩

/-- A product along the axes vanishes outside a box. It is Lipschitz because its factors are both
Lipschitz and bounded. -/
theorem isOrbital_separable (hf : ∀ k, IsOrbital (f k)) : IsOrbital (separable f) := by
  refine ⟨?_,
    .of_support_subset_isCompact ((isCompact_univ_pi (hf · |>.2)).image (PiLp.continuous_toLp 2 _))
      fun x hx => ⟨x, fun k _ =>
        subset_closure (Complex.ofReal_ne_zero.1 (prod_ne_zero_iff.1 hx k (mem_univ k))), rfl⟩⟩
  --> ⊢ ∃ C, LipschitzWith C (separable f)
  have smooth : ContDiff ℝ 1 fun y : Fin 3 → ℝ => ∏ k, Complex.ofRealCLM (y k) := by fun_prop
  obtain ⟨C, hC⟩ := smooth.locallyLipschitz.locallyLipschitzOn.exists_lipschitzOnWith_of_compact
    (isCompact_univ_pi fun k => (hf k).2.isCompact_range (hf k).continuous)
  --> C : NNReal
  --> hC : LipschitzOnWith C (fun y => ∏ k, Complex.ofRealCLM (y k)) (Set.univ.pi fun k => Set.range (f k))
  choose L hL using (hf · |>.1)
  --> L : Fin 3 → NNReal;  hL : ∀ (x : Fin 3), LipschitzWith (L x) (f x)
  have h : LipschitzWith (univ.sup L) fun (x : Space) k => f k (x k) := fun x y =>
    edist_pi_le_iff.2 fun k =>
      ((hL k).weaken (le_sup (mem_univ k))).edist_le_mul_of_le (PiLp.edist_apply_le x y k)
  exact ⟨_, lipschitzOnWith_univ.1 (hC.comp h.lipschitzOnWith fun _ _ _ _ => ⟨_, rfl⟩)⟩

theorem transition_separable : transition (separable f) (separable g) = separable (f * g) := by
  ext x
  --> x : Space  ⊢ transition (separable f) (separable g) x = separable (f * g) x
  simp [transition, separable, prod_mul_distrib]

theorem integral_separable_mul :
    ∫ x, separable f x * separable g x = ∏ k, ((∫ t, f k t * g k t : ℝ) : ℂ) := by
  simp only [← integral_complex_ofReal, ← integral_prod_axes, separable, Complex.ofReal_mul,
    prod_mul_distrib]

theorem overlap_separable : overlap (separable f) (separable g) = ∏ k, ∫ t, f k t * g k t := by
  simpa [overlap, transition, separable] using integral_separable_mul

theorem partialDeriv_separable (hf : ∀ k, IsOrbital (f k)) (k : Fin 3) :
    partialDeriv k (separable f) =ᵐ[volume]
      separable fun j => if j = k then deriv (f j) else f j := by
  filter_upwards [ae_axis (hf k).1.choose_spec.ae_differentiableAt k] with x hx
  --> x : Space;  hx : DifferentiableAt ℝ (f k) (x.ofLp k)
  --> ⊢ partialDeriv k (separable f) x = separable (fun j => if j = k then deriv (f j) else f j) x
  have h := (HasDerivAt.comp_const_add (x k) 0
    ((add_zero (x k)).symm ▸ hx.hasDerivAt)).ofReal_comp.mul_const (∏ j ∈ {k}ᶜ, (f j (x j) : ℂ))
  --> h : HasDerivAt (fun y => ↑(f k (x.ofLp k + y)) * ∏ j ∈ {k}ᶜ, ↑(f j (x.ofLp j))) (↑(deriv (f k) (x.ofLp k + 0)) * ∏ j ∈ {k}ᶜ, ↑(f j (x.ofLp j))) 0
  simp only [partialDeriv, lineDeriv, separable, Fintype.prod_eq_mul_prod_compl k]
  --> ⊢ deriv (fun t => ↑(f k ((x + t • EuclideanSpace.single k 1).ofLp k)) * ∏ i ∈ {k}ᶜ, ↑(f i ((x + t • EuclideanSpace.single k 1).ofLp i))) 0 = ↑((if True then deriv (f k) else f k) (x.ofLp k)) * ∏ i ∈ {k}ᶜ, ↑((if i = k then deriv (f i) else f i) (x.ofLp i))
  convert h.deriv using 6 <;> simp_all

theorem kineticElement_separable (hf : ∀ k, IsOrbital (f k)) (hg : ∀ k, IsOrbital (g k)) :
    kineticElement (separable f) (separable g) = ((∑ k, ∏ j,
      if j = k then ∫ t, deriv (f j) t * deriv (g j) t else ∫ t, f j t * g j t) / 2 : ℝ) := by
  simp [kineticElement, overlap_congr (partialDeriv_separable hf _) (partialDeriv_separable hg _),
    overlap_separable, Fin.sum_univ_three, Fin.prod_univ_three, inv_mul_eq_div]

/-- If the potential is a sum of products, the six-dimensional integral falls into double integrals,
one for each term and axis. -/
theorem interaction_separable {ι : Type*} {K : ι → ℝ → ℝ} (S : Finset ι) (c : ι → ℝ)
    (hK : ∀ i, IsPotential fun x => ∏ k, K i (x k)) (hf : IsCharge (separable f))
    (hg : IsCharge (separable g)) :
    interaction (fun x => ∑ i ∈ S, c i * ∏ k, K i (x k)) (separable f) (separable g) =
      (∑ i ∈ S, c i * ∏ k, ∫ s, f k s * ∫ t, g k t * K i (s - t) : ℝ) := by
  refine ((HasComplexIntegral.sum (s := S)
    fun i _ => ((hK i).hasComplexIntegral hf hg).const_mul (c i)).congr
    fun p => by simp [sum_mul, mul_assoc]).eq.trans ?_
  --> ⊢ ∑ i ∈ S, ↑(c i) * interaction (fun x => ∏ k, K i (x.ofLp k)) (separable f) (separable g) = …
  push_cast [(hK _).interaction_eq hf hg, ← integral_separable_mul]
  --> ⊢ ∑ x ∈ S, ↑(c x) * ∫ (x_1 : Space), separable f x_1 * ∫ (y : Space), separable g y * ∏ i, ↑(K x ((x_1 - y).ofLp i)) = ∑ x ∈ S, ↑(c x) * ∫ (x_1 : Space), separable f x_1 * separable (fun k t => ∫ (t_1 : ℝ), g k t_1 * K x (t - t_1)) x_1
  congr! 5 with i _ x
  --> i : ι;  a✝ : i ∈ S;  x : Space
  --> ⊢ ∫ (y : Space), separable g y * ∏ i_1, ↑(K i ((x - y).ofLp i_1)) = separable (fun k t => ∫ (t_1 : ℝ), g k t_1 * K i (t - t_1)) x
  exact integral_separable_mul (g := fun k t => K i (x k - t))

/-- The Fourier transform of a product is the product of the transforms along the axes. -/
theorem hat_separable (q : Space) :
    hat (separable f) q = ∏ k, ∫ t, Complex.exp ((-(q k * t) : ℝ) * .I) * f k t := by
  rw [← integral_prod_axes]
  --> ⊢ hat (separable f) q = ∫ (x : Space), ∏ k, Complex.exp (↑(-(q.ofLp k * x.ofLp k)) * Complex.I) * ↑(f k (x.ofLp k))
  simp [hat, fourierWave, separable, prod_mul_distrib, ← Complex.exp_sum, ← sum_mul,
    PiLp.inner_apply, mul_comm (q _ : ℂ)]

end Jellium.Crystal

end Jellium.Upper.Crystal.Separable

section Jellium.Upper.Crystal.Kernel

/-!
# Coulomb's potential as a sum of Gaussians

`1 / r` is an integral of Gaussians over the logarithm of their exponent. By Poisson's formula, the
relative error of the trapezoidal rule for it is a sum of values of `Γ (1 / 2 + i y)`. So it is
exponentially small, at all distances at once. The two ends of the rule are geometric series.

The integral is

    1 / r = ∫ u, exp (u / 2 - exp u * r ^ 2) / √π,

and the result is `sum_gaussTerm_bounds`. We need it because a Gaussian is a product along the three
axes.

## The folder

The trial state is a Wigner crystal, whose electrons keep to the orbitals of their own sites. The
*level* of an electron says which of those it is in, and the levels of nearby sites are entangled.

* `Charges` and `Orbitals` provide the integrals, and `States` the states of the levels.
  `SlaterCondon` and `Repulsion` find the energy of finitely many sites.
* `Bragg`, `Electrostatics` and `Rounding` fit the crystal into the background. `Bound` concludes
  that the energy of any such crystal is an upper bound.
* `Kernel`, `Separable` and `Splines` evaluate its integrals, if the orbitals are sums of products
  of splines.
* The other files read the numerics: `Bands` reads Lines.py, `Bonds` reads Sites.py, and `Levels`,
  `Peaks` and `Main` read Check.py.
-/

open Real Filter Finset
open Complex (I)
open scoped Shortcuts ComplexConjugate FourierTransform

namespace Jellium.Crystal

variable (h r : ℝ)

/-- The weight of the Gaussian with the exponent `exp u`, in the rule of step `h`. -/
noncomputable def gaussWeight (u : ℝ) : ℝ := h / √π * exp (u / 2)

/-- The total weight of the Gaussian with the exponent `exp u`, and of all wider ones. -/
noncomputable def gaussTail (u : ℝ) : ℝ := gaussWeight h u / (1 - exp (-h / 2))

/-- The contribution of the Gaussian with the exponent `exp u` to `1 / r`. -/
noncomputable def gaussTerm (u : ℝ) : ℝ := gaussWeight h u * exp (-(exp (u / 2) * r) ^ 2)

/-- A bound on the relative error of the rule. -/
noncomputable def relativeError : ℝ := 3 / (exp (π ^ 2 / h) - 1)

/-- `Γ` decays exponentially along the line with the real part `1 / 2`, by the reflection
formula. -/
theorem norm_Gamma_half_le (y : ℝ) :
    ‖Complex.Gamma (1 / 2 + y * I)‖ ≤ 3 / 2 * exp (-|π * y| / 2) * √π := by
  have h := Complex.Gamma_mul_Gamma_one_sub (1 / 2 + y * I)
  --> h : Complex.Gamma (1 / 2 + ↑y * I) * Complex.Gamma (1 - (1 / 2 + ↑y * I)) = ↑π / Complex.sin (↑π * (1 / 2 + ↑y * I))
  rw [show 1 - (1 / 2 + y * I) = conj (1 / 2 + y * I) by norm_num [Complex.ext_iff, map_ofNat],
    Complex.Gamma_conj, Complex.mul_conj', show π * (1 / 2 + y * I) = π * y * I + π / 2 by ring,
    Complex.sin_add_pi_div_two, Complex.cos_mul_I] at h
  --> h : ↑‖Complex.Gamma (1 / 2 + ↑y * I)‖ ^ 2 = ↑π / Complex.cosh (↑π * ↑y)
  norm_cast at h
  --> h : ‖Complex.Gamma (1 / 2 + ↑y * I)‖ ^ 2 = π / cosh (π * y)
  refine le_of_sq_le_sq ?_ (by positivity)
  --> ⊢ ‖Complex.Gamma (1 / 2 + ↑y * I)‖ ^ 2 ≤ (3 / 2 * rexp (-|π * y| / 2) * √π) ^ 2
  grw [h, ← cosh_abs, cosh_eq, ← (exp_pos (-|π * y|)).le, mul_pow, mul_pow, sq_sqrt pi_pos.le,
    sq (exp _), ← exp_add, add_halves, exp_neg, add_zero]
  --> ⊢ π / (rexp |π * y| / 2) ≤ (3 / 2) ^ 2 * (rexp |π * y|)⁻¹ * π
  field_simp
  --> ⊢ 2 ^ 3 ≤ 3 ^ 2
  norm_num

variable {h r} (hh : 0 < h)
include hh

theorem gaussWeight_pos (u : ℝ) : 0 < gaussWeight h u := by unfold gaussWeight; /-> ⊢ 0 < h / √π * rexp (u / 2) -/ positivity

theorem gaussTerm_nonneg (u : ℝ) : 0 ≤ gaussTerm h r u :=
  (mul_pos (gaussWeight_pos hh u) (exp_pos _)).le

theorem gaussTerm_le (u : ℝ) : gaussTerm h r u ≤ gaussWeight h u :=
  mul_le_of_le_one_right (gaussWeight_pos hh u).le (by simp [sq_nonneg])

/-- A narrow Gaussian lies below a small multiple of `1 / r ^ 2`. -/
theorem gaussTerm_le_div (hr : 0 < r) (u : ℝ) : gaussTerm h r u ≤ gaussWeight h (-u) / r ^ 2 := by
  simp only [gaussTerm, gaussWeight, neg_div, exp_neg]
  --> ⊢ h / √π * rexp (u / 2) * (rexp ((rexp (u / 2) * r) ^ 2))⁻¹ ≤ h / √π * (rexp (u / 2))⁻¹ / r ^ 2
  grw [← (lt_add_one _).le.trans (add_one_le_exp ((exp (u / 2) * r) ^ 2))]
  --> ⊢ h / √π * rexp (u / 2) * ((rexp (u / 2) * r) ^ 2)⁻¹ ≤ h / √π * (rexp (u / 2))⁻¹ / r ^ 2
  exact le_of_eq (by field)

theorem hasSum_gaussWeight (u : ℝ) :
    HasSum (fun n : ℕ => gaussWeight h (u - h * n)) (gaussTail h u) := by
  refine ((hasSum_geometric_of_lt_one (exp_pos _).le
    (exp_lt_one_iff.2 (by linarith))).mul_left _).congr_fun fun n => ?_
  --> n : ℕ  ⊢ gaussWeight h (u - h * ↑n) = gaussWeight h u * rexp (-h / 2) ^ n
  simp only [gaussWeight, ← exp_nat_mul, mul_assoc, ← exp_add]
  --> ⊢ h / √π * rexp ((u - h * ↑n) / 2) = h / √π * rexp (u / 2 + ↑n * (-h / 2))
  ring_nf

/-- The Fourier transform in the logarithm of the exponent is Euler's integral for `Γ`. -/
theorem fourier_gaussTerm (ξ : ℝ) :
    𝓕 (fun x => (gaussTerm h 1 (h * x) : ℂ)) ξ =
      Complex.Gamma (1 / 2 + (-2 * π * ξ / h : ℝ) * I) / √π := by
  have key := mellin_comp_rpow (fun t => (exp (-t) : ℂ)) ⟨-h / 2, ξ * (2 * π)⟩ (-h)
  --> key : mellin (fun t => ↑(rexp (-t ^ (-h)))) { re := -h / 2, im := ξ * (2 * π) } = |(-h)|⁻¹ • mellin (fun t => ↑(rexp (-t))) ({ re := -h / 2, im := ξ * (2 * π) } / ↑(-h))
  rw [show (⟨-h / 2, ξ * (2 * π)⟩ / (-h : ℝ) : ℂ) = 1 / 2 + (-2 * π * ξ / h : ℝ) * I by
      simp [Complex.ext_iff, div_neg]; /-> ⊢ -(-h / 2 / h) = 2⁻¹ ∧ -(ξ * (2 * π) / h) = -(2 * π * ξ) / h -/ constructor <;> field,
    ← Complex.GammaIntegral_eq_mellin, ← Complex.Gamma_eq_integral (by simp), abs_neg,
    abs_of_pos hh, eq_inv_smul_iff₀ hh.ne', mellin_eq_fourier,
    mul_div_cancel_right₀ ξ two_pi_pos.ne'] at key
  --> key : h • 𝓕 (fun u => rexp (-{ re := -h / 2, im := ξ * (2 * π) }.re * u) • ↑(rexp (-rexp (-u) ^ (-h)))) ξ = Complex.Gamma (1 / 2 + ↑(-2 * π * ξ / h) * I)
  rw [← key, fourier_real_eq, fourier_real_eq, ← MeasureTheory.integral_smul,
    ← MeasureTheory.integral_div]
  --> ⊢ ∫ (v : ℝ), 𝐞 (-(v * ξ)) • ↑(gaussTerm h 1 (h * v)) = ∫ (a : ℝ), h • 𝐞 (-(a * ξ)) • rexp (-{ re := -h / 2, im := ξ * (2 * π) }.re * a) • ↑(rexp (-rexp (-a) ^ (-h))) / ↑√π
  congr with x
  --> x : ℝ
  --> ⊢ 𝐞 (-(x * ξ)) • ↑(gaussTerm h 1 (h * x)) = h • 𝐞 (-(x * ξ)) • rexp (… * x) • ↑(rexp (-rexp (-x) ^ (-h))) / ↑√π
  simp only [gaussTerm, gaussWeight, mul_one, sq, ← exp_add, add_halves, ← exp_mul, Circle.smul_def,
    Complex.real_smul, smul_eq_mul]
  --> ⊢ ↑(𝐞 (-(x * ξ))) * ↑(h / √π * rexp (h * x / 2) * rexp (-rexp (h * x))) = ↑h * (↑(𝐞 (-(x * ξ))) * (↑(rexp (-(-h / 2) * x)) * ↑(rexp (-rexp (-x * -h))))) / ↑√π
  push_cast
  --> ⊢ ↑(𝐞 (-(x * ξ))) * (↑h / ↑√π * Complex.exp (↑h * ↑x / 2) * Complex.exp (-Complex.exp (↑h * ↑x))) = ↑h * (↑(𝐞 (-(x * ξ))) * (Complex.exp (-(-↑h / 2) * ↑x) * Complex.exp (-Complex.exp (-↑x * -↑h)))) / ↑√π
  ring_nf

/-- **The trapezoidal rule** for `r = 1`. -/
theorem abs_tsum_gaussTerm_sub_le (x : ℝ) :
    |∑' n : ℤ, gaussTerm h 1 (h * (x + n)) - 1| ≤ relativeError h := by
  let f (x : ℝ) : ℂ := gaussTerm h 1 (h * x)
  -- The terms and their Fourier transform both decay exponentially, so Poisson's formula holds.
  have decay (x) : ‖f x‖ ≤ h / √π * ‖exp (-(h / 2) * ‖x‖)‖ := by
    rw [Complex.norm_of_nonneg (gaussTerm_nonneg hh _), norm_eq_abs, abs_exp, norm_eq_abs]
    --> ⊢ gaussTerm h 1 (h * x) ≤ h / √π * rexp (-(h / 2) * |x|)
    obtain e | e := abs_choice x <;> rw [e]
    --> e : |x| = x  ⊢ gaussTerm h 1 (h * x) ≤ h / √π * rexp (-(h / 2) * x)
    · exact (gaussTerm_le_div hh one_pos _).trans_eq (by unfold gaussWeight; /-> ⊢ h / √π * rexp (-(h * x) / 2) / 1 ^ 2 = h / √π * rexp (-(h / 2) * x) -/ ring_nf)
    --> e : |x| = -x  ⊢ gaussTerm h 1 (h * x) ≤ h / √π * rexp (-(h / 2) * -x)
    · exact (gaussTerm_le hh _).trans_eq (by unfold gaussWeight; /-> ⊢ h / √π * rexp (h * x / 2) = h / √π * rexp (-(h / 2) * -x) -/ ring_nf)
  have small (n : ℤ) : ‖𝓕 f n‖ ≤ 3 / 2 * (exp (π ^ 2 / h))⁻¹ ^ n.natAbs := by
    grw [fourier_gaussTerm hh, norm_div, norm_Gamma_half_le, Complex.norm_of_nonneg (sqrt_nonneg π),
      mul_div_cancel_right₀ _ (by positivity), ← exp_neg, ← exp_nat_mul]
    --> ⊢ 3 / 2 * rexp (-|π * (-2 * π * ↑n / h)| / 2) ≤ 3 / 2 * rexp (↑n.natAbs * -(π ^ 2 / h))
    simp [abs_div, abs_of_pos, hh, pi_pos]
    --> ⊢ -(π * (2 * π * |↑n| / h)) / 2 ≤ -(|↑n| * (π ^ 2 / h))
    linear_combination
  have large : 1 < exp (π ^ 2 / h) := one_lt_exp_iff.2 (by positivity)
  have series := hasSum_geometric_of_lt_one (by positivity) (inv_lt_one_of_one_lt₀ large)
  --> series : HasSum (fun n => (rexp (π ^ 2 / h))⁻¹ ^ n) (1 - (rexp (π ^ 2 / h))⁻¹)⁻¹
  have series := (HasSum.of_nat_of_neg (f := fun n => (exp (π ^ 2 / h))⁻¹ ^ n.natAbs) series
    (by simpa only [Int.natAbs_neg] using! series)).mul_left (3 / 2)
  --> series : HasSum (fun i => 3 / 2 * (rexp (π ^ 2 / h))⁻¹ ^ i.natAbs) (3 / 2 * ((1 - (rexp (π ^ 2 / h))⁻¹)⁻¹ + (1 - (rexp (π ^ 2 / h))⁻¹)⁻¹ - (rexp (π ^ 2 / h))⁻¹ ^ Int.natAbs 0))
  have decay := (Asymptotics.isBigO_of_le' _ decay).trans <|
    (isLittleO_exp_neg_mul_rpow_atTop (half_pos hh) (-2)).isBigO.comp_tendsto
      tendsto_norm_cocompact_atTop
  --> decay : f =O[cocompact ℝ] ((fun x => x ^ (-2)) ∘ Norm.norm)
  have poisson := tsum_eq_tsum_fourier_of_rpow_decay_of_summable
    (by unfold f gaussTerm gaussWeight; fun_prop) one_lt_two decay
    (series.summable.of_norm_bounded small) x
  --> poisson : ∑' (n : ℤ), f (x + ↑n) = ∑' (n : ℤ), 𝓕 f ↑n * (fourier n) ↑x
  have term (n : ℤ) := (norm_mul_le_of_le (a₂ := fourier n (x : UnitAddCircle)) (small n)
    (Circle.norm_coe _).le).trans_eq (mul_one _)
  -- Its zero frequency is the exact integral, and the others are below a geometric series.
  --> term : ∀ (n : ℤ), ‖𝓕 f ↑n * (fourier n) ↑x‖ ≤ 3 / 2 * (rexp (π ^ 2 / h))⁻¹ ^ n.natAbs
  have zero : 𝓕 f 0 = 1 := by
    rw [fourier_gaussTerm hh, ← Gamma_one_half_eq, ← Complex.Gamma_ofReal]
    --> ⊢ Complex.Gamma (1 / 2 + ↑(-2 * π * 0 / h) * I) / Complex.Gamma ↑(1 / 2) = 1
    simp [Complex.Gamma_ne_zero_of_re_pos]
  have rest := hasSum_ite_sub_hasSum (series.summable.of_norm_bounded term).hasSum 0
  --> rest : HasSum (fun n => if n = 0 then 0 else 𝓕 f ↑n * (fourier n) ↑x) (∑' (b : ℤ), 𝓕 f ↑b * (fourier b) ↑x - 𝓕 f ↑0 * (fourier 0) ↑x)
  have bound := rest.norm_le_of_bounded (hasSum_ite_sub_hasSum series 0) fun n => by
    --> n : ℤ
    --> ⊢ ‖if n = 0 then 0 else 𝓕 f ↑n * (fourier n) ↑x‖ ≤ if n = 0 then 0 else 3 / 2 * (rexp (π ^ 2 / h))⁻¹ ^ n.natAbs
    split <;> simp only [term, norm_zero, le_rfl]
  --> bound : ‖∑' (b : ℤ), 𝓕 f ↑b * (fourier b) ↑x - 𝓕 f ↑0 * (fourier 0) ↑x‖ ≤ 3 / 2 * ((1 - (rexp (π ^ 2 / h))⁻¹)⁻¹ + (1 - (rexp (π ^ 2 / h))⁻¹)⁻¹ - (rexp (π ^ 2 / h))⁻¹ ^ Int.natAbs 0) - 3 / 2 * (rexp (π ^ 2 / h))⁻¹ ^ Int.natAbs 0
  rw [← poisson, Int.cast_zero, zero, fourier_zero, mul_one, ← Complex.ofReal_tsum] at bound
  --> bound : ‖↑(∑' (a : ℤ), gaussTerm h 1 (h * (x + ↑a))) - 1‖ ≤ …
  have := sub_pos.2 large
  --> this : 0 < rexp (π ^ 2 / h) - 1
  exact .trans (by norm_cast)
    (bound.trans_eq (by simp only [relativeError, Int.natAbs_zero]; /-> ⊢ 3 / 2 * ((1 - (rexp (π ^ 2 / h))⁻¹)⁻¹ + (1 - (rexp (π ^ 2 / h))⁻¹)⁻¹ - (rexp (π ^ 2 / h))⁻¹ ^ 0) - 3 / 2 * (rexp (π ^ 2 / h))⁻¹ ^ 0 = 3 / (rexp (π ^ 2 / h) - 1) -/ field))

/-- **Finite sums of Gaussians enclose `1 / r`.** The wider ones lie between a Gaussian and a
constant, and the narrower ones below a multiple of `1 / r ^ 2`. -/
theorem sum_gaussTerm_bounds (hr : 0 < r) (u : ℝ) (N : ℕ) :
    letI S := ∑ n ∈ range N, gaussTerm h r (u + h * n)
    S + gaussTail h (u - h) * exp (-(exp ((u - h) / 2) * r) ^ 2) ≤ (1 + relativeError h) / r ∧
    (1 - relativeError h) / r ≤ S + gaussTail h (u - h) + gaussTail h (-(u + h * N)) / r ^ 2 := by
  have wide := hasSum_gaussWeight hh (u - h)
  --> wide : HasSum (fun n => gaussWeight h (u - h - h * ↑n)) (gaussTail h (u - h))
  have narrow := (hasSum_gaussWeight hh (-(u + h * N))).div_const (r ^ 2)
  --> narrow : HasSum (fun i => gaussWeight h (-(u + h * ↑N) - h * ↑i) / r ^ 2) (gaussTail h (-(u + h * ↑N)) / r ^ 2)
  have le (n : ℕ) :
      gaussTerm h r (u + h * ↑(n + N)) ≤ gaussWeight h (-(u + h * N) - h * n) / r ^ 2 :=
    (gaussTerm_le_div hh hr _).trans_eq (by push_cast; /-> n : ℕ  ⊢ gaussWeight h (-(u + h * (↑n + ↑N))) / r ^ 2 = gaussWeight h (-(u + h * ↑N) - h * ↑n) / r ^ 2 -/ ring_nf)
  obtain ⟨A, hA⟩ := wide.summable.of_nonneg_of_le (fun _ => gaussTerm_nonneg hh _)
    fun _ => gaussTerm_le (r := r) hh _
  --> A : ℝ;  hA : HasSum (fun x => gaussTerm h r (u - h - h * ↑x)) A
  obtain ⟨B, hB⟩ := narrow.summable.of_nonneg_of_le (fun _ => gaussTerm_nonneg hh _) le
  -- With both tails, the sum is the trapezoidal rule for `1 / r` on the whole line.
  --> B : ℝ;  hB : HasSum (fun x => gaussTerm h r (u + h * ↑(x + N))) B
  have total := HasSum.of_nat_of_neg_add_one (f := fun n => gaussTerm h r (u + h * n))
    ((hasSum_nat_add_iff N).1 hB) (hA.congr_fun fun n => by push_cast; /-> n : ℕ  ⊢ gaussTerm h r (u + h * -(↑n + 1)) = gaussTerm h r (u - h - h * ↑n) -/ ring_nf)
  -- A change of `r` only shifts the logarithms, so the rule for `r = 1` applies.
  --> total : HasSum (fun n => gaussTerm h r (u + h * ↑n)) (B + ∑ i ∈ range N, gaussTerm h r (u + h * ↑↑i) + A)
  have rule := abs_tsum_gaussTerm_sub_le hh ((u + 2 * log r) / h)
  --> rule : |∑' (n : ℤ), gaussTerm h 1 (h * ((u + 2 * log r) / h + ↑n)) - 1| ≤ relativeError h
  rw [((total.mul_right r).congr_fun fun n => by
    --> n : ℤ  ⊢ gaussTerm h 1 (h * ((u + 2 * log r) / h + ↑n)) = gaussTerm h r (u + h * ↑n) * r
    simp only [gaussTerm, gaussWeight,
      show h * ((u + 2 * log r) / h + n) / 2 = (u + h * n) / 2 + log r by field, exp_add,
      exp_log hr]
    --> ⊢ h / √π * (rexp ((u + h * ↑n) / 2) * r) * rexp (-(rexp ((u + h * ↑n) / 2) * r * 1) ^ 2) = h / √π * rexp ((u + h * ↑n) / 2) * rexp (-(rexp ((u + h * ↑n) / 2) * r) ^ 2) * r
    ring_nf).tsum_eq, abs_le] at rule
  --> rule : -relativeError h ≤ (B + ∑ i ∈ range N, gaussTerm h r (u + h * ↑↑i) + A) * r - 1 ∧ (B + ∑ i ∈ range N, gaussTerm h r (u + h * ↑↑i) + A) * r - 1 ≤ relativeError h
  push_cast at rule
  --> rule : -relativeError h ≤ (B + ∑ x ∈ range N, gaussTerm h r (u + h * ↑x) + A) * r - 1 ∧ (B + ∑ x ∈ range N, gaussTerm h r (u + h * ↑x) + A) * r - 1 ≤ relativeError h
  rw [le_div_iff₀ hr, div_le_iff₀ hr]
  --> ⊢ (… + …) * r ≤ 1 + relativeError h ∧ 1 - relativeError h ≤ (… + gaussTail h (-(u + h * ↑N)) / r ^ 2) * r
  constructor
  --> ⊢ (∑ n ∈ range N, gaussTerm h r (u + h * ↑n) + gaussTail h (u - h) * rexp (-(rexp ((u - h) / 2) * r) ^ 2)) * r ≤ 1 + relativeError h
  · have := hasSum_le (fun n => mul_le_mul_of_nonneg_left
        (by gcongr exp (-(exp (?_ / 2) * r) ^ 2); /-> n : ℕ  ⊢ u - h - h * ↑n ≤ u - h -/ exact sub_le_self _ (by positivity))
        (gaussWeight_pos hh _).le)
      (wide.mul_right (exp (-(exp ((u - h) / 2) * r) ^ 2))) hA
    --> this : gaussTail h (u - h) * rexp (-(rexp ((u - h) / 2) * r) ^ 2) ≤ A
    linear_combination rule.2 + r * (this + hB.nonneg fun _ => gaussTerm_nonneg hh _)
  --> ⊢ 1 - relativeError h ≤ (∑ n ∈ range N, gaussTerm h r (u + h * ↑n) + gaussTail h (u - h) + gaussTail h (-(u + h * ↑N)) / r ^ 2) * r
  · linear_combination rule.1 +
      r * (hasSum_le (fun _ => gaussTerm_le hh _) hA wide + hasSum_le le hB narrow)

end Jellium.Crystal

end Jellium.Upper.Crystal.Kernel

section Jellium.Upper.Crystal.Splines

/-!
# Integrals of linear splines

The product of two linear splines is piecewise quadratic. Three integrations by parts turn its
integral against any function into a sum over the nodes, of the jumps of its derivatives times
antiderivatives of that function. Doing this twice gives the interaction of two such products.

We call a sequence of repeated antiderivatives a *tower*. The main statements are
`Fits.integral_tower` and `Fits.integral_integral_tower`.
-/

open MeasureTheory Finset Real
open scoped Shortcuts

namespace Jellium.Crystal

/-- `G (m + 1)` is an antiderivative of `G m`, and `G 0` has at most one integrable singularity. -/
structure IsTower (G : ℕ → ℝ → ℝ) : Prop where
  integrable (a b : ℝ) : IntervalIntegrable (G 0) volume a b
  continuous (m : ℕ) : Continuous (G (m + 1))
  hasDerivAt : ∃ z, ∀ m, ∀ x ≠ z, HasDerivAt (G (m + 1)) (G m x) x

variable {G : ℕ → ℝ → ℝ}

theorem isTower_pow : IsTower fun m x => x ^ m / m.factorial :=
  ⟨Continuous.intervalIntegrable (by fun_prop), by fun_prop, 0, fun m x _ =>
    ((hasDerivAt_pow _ x).div_const _).congr_deriv (by push_cast [m.factorial_succ]; /-> ⊢ (↑m + 1) * x ^ m / ((↑m + 1) * ↑m.factorial) = x ^ m / ↑m.factorial -/ field)⟩

theorem isTower_cos : IsTower fun m x => cos (x - m * (π / 2)) :=
  ⟨Continuous.intervalIntegrable (by fun_prop), by fun_prop, 0, fun m x _ =>
    ((hasDerivAt_id x).sub_const _).cos.congr_deriv <| by
      --> ⊢ -sin (id x - ↑(m + 1) * (π / 2)) * 1 = cos (x - ↑m * (π / 2))
      simp [add_mul, ← sub_sub, sin_sub_pi_div_two]⟩

/-- If a nonnegative function `f` has an antiderivative `F` with `c F = x f + d f'`, then a
recurrence gives all the further ones. This covers powers, with `d = 0`, and Gaussians, with
`c = 0`. -/
theorem IsTower.of_recurrence {c d : ℝ} (hc : 0 ≤ c)
    (step : ∀ m, G (m + 2) = fun x => (x * G (m + 1) x + d * G m x) / (c + m + 1))
    (nonneg : ∀ x, 0 ≤ G 0 x) (h₀ : ∀ x, HasDerivAt (d * G 0 ·) (c * G 1 x - x * G 0 x) x)
    (h₁ : ∀ x ≠ 0, HasDerivAt (G 1) (G 0 x) x) (origin : ContinuousAt (G 1) 0) : IsTower G := by
  have key (m) : Continuous (G (m + 1)) ∧ Continuous (d * G m ·) ∧
      ∀ x ≠ 0, HasDerivAt (G (m + 1)) (G m x) x ∧
        HasDerivAt (d * G m ·) ((c + m) * G (m + 1) x - x * G m x) x := by
    induction m with
    | zero =>
      --> ⊢ Continuous (G (0 + 1)) ∧ (Continuous fun x => d * G 0 x) ∧ ∀ (x : ℝ), x ≠ 0 → HasDerivAt (G (0 + 1)) (G 0 x) x ∧ HasDerivAt (fun x => d * G 0 x) ((c + ↑0) * G (0 + 1) x - x * G 0 x) x
      simp only [continuous_iff_continuousAt, Nat.cast_zero, add_zero]
      --> ⊢ (∀ (x : ℝ), ContinuousAt (G (0 + 1)) x) ∧ (∀ (x : ℝ), ContinuousAt (fun x => d * G 0 x) x) ∧ ∀ (x : ℝ), x ≠ 0 → HasDerivAt (G (0 + 1)) (G 0 x) x ∧ HasDerivAt (fun x => d * G 0 x) (c * G (0 + 1) x - x * G 0 x) x
      exact ⟨fun x => (em (x = 0)).elim (· ▸ origin) (h₁ x · |>.continuousAt),
        (h₀ · |>.continuousAt), fun x hx => ⟨h₁ x hx, h₀ x⟩⟩
    | succ m ih =>
      --> ih : Continuous (G (m + 1)) ∧ (Continuous fun x => d * G m x) ∧ ∀ (x : ℝ), x ≠ 0 → HasDerivAt (G (m + 1)) (G m x) x ∧ HasDerivAt (fun x => d * G m x) ((c + ↑m) * G (m + 1) x - x * G m x) x
      --> ⊢ Continuous (G (m + 1 + 1)) ∧ (Continuous fun x => d * G (m + 1) x) ∧ ∀ (x : ℝ), x ≠ 0 → HasDerivAt (G (m + 1 + 1)) (G (m + 1) x) x ∧ HasDerivAt (fun x => d * G (m + 1) x) ((c + ↑(m + 1)) * G (m + 1 + 1) x - x * G (m + 1) x) x
      obtain ⟨c₁, c₀, ih⟩ := ih
      --> c₁ : Continuous (G (m + 1));  c₀ : Continuous fun x => d * G m x
      --> ih : ∀ (x : ℝ), x ≠ 0 → HasDerivAt (G (m + 1)) (G m x) x ∧ HasDerivAt (fun x => d * G m x) ((c + ↑m) * G (m + 1) x - x * G m x) x
      rw [step]
      --> ⊢ (Continuous fun x => (x * G (m + 1) x + d * G m x) / (c + ↑m + 1)) ∧ … ∧ ∀ (x : ℝ), x ≠ 0 → HasDerivAt (fun x => (x * G (m + 1) x + d * G m x) / (c + ↑m + 1)) (G (m + 1) x) x ∧ HasDerivAt (fun x => d * G (m + 1) x) ((c + ↑(m + 1)) * (fun x => (x * G (m + 1) x + d * G m x) / (c + ↑m + 1)) x - x * G (m + 1) x) x
      refine ⟨((continuous_id.mul c₁).add c₀).div_const _, by fun_prop, fun x hx => ?_⟩
      --> x : ℝ;  hx : x ≠ 0
      obtain ⟨d₁, d₀⟩ := ih x hx
      --> d₁ : HasDerivAt (G (m + 1)) (G m x) x
      --> d₀ : HasDerivAt (fun x => d * G m x) ((c + ↑m) * G (m + 1) x - x * G m x) x
      exact ⟨((((hasDerivAt_id' x).mul d₁).add d₀).div_const _).congr_deriv (by field),
        (d₁.const_mul d).congr_deriv (by push_cast; /-> ⊢ d * G m x = (c + (↑m + 1)) * ((x * G (m + 1) x + d * G m x) / (c + ↑m + 1)) - x * G (m + 1) x -/ field)⟩
  have half (b) : IntervalIntegrable (G 0) volume 0 b :=
    intervalIntegral.intervalIntegrable_deriv_of_nonneg (key 0).1.continuousOn
      (fun x hx => h₁ x (by grind)) fun x _ => nonneg x
  exact ⟨fun a b => (half a).symm.trans (half b), (key · |>.1), 0, (key · |>.2.2 · · |>.1)⟩

theorem IsTower.comp_affine (hG : IsTower G) {a : ℝ} (ha : a ≠ 0) (b : ℝ) :
    IsTower fun m x => G m (a * x + b) / a ^ m := by
  obtain ⟨hi, hc, z, hd⟩ := hG
  --> hi : ∀ (a b : ℝ), IntervalIntegrable (G 0) volume a b;  hc : ∀ (m : ℕ), Continuous (G (m + 1));  z : ℝ
  --> hd : ∀ (m : ℕ) (x : ℝ), x ≠ z → HasDerivAt (G (m + 1)) (G m x) x
  refine ⟨fun s t => ?_, by fun_prop, (z - b) / a, fun m x hx => ?_⟩
  --> s t : ℝ  ⊢ IntervalIntegrable (fun x => G 0 (a * x + b) / a ^ 0) volume s t
  · simpa [ha] using ((hi (a * s + b) (a * t + b)).comp_add_right b).comp_mul_left (c := a)
  --> m : ℕ;  x : ℝ;  hx : x ≠ (z - b) / a
  --> ⊢ HasDerivAt (fun x => G (m + 1) (a * x + b) / a ^ (m + 1)) (G m (a * x + b) / a ^ m) x
  · exact (((hd m _ (by grind)).comp x ((hasDerivAt_const_mul a).add_const b)).div_const
      _).congr_deriv (by field)

theorem IsTower.drop (hG : IsTower G) (k : ℕ) : IsTower fun m => G (k + 1 + m) :=
  ⟨(hG.2 k).intervalIntegrable, fun _ => hG.2 _, hG.3.imp fun _ h _ => h _⟩

variable (h : ℝ) (c d : ℤ → ℝ)

/-! ### Splines -/

/-- The linear spline with the value `c j` at the node `h j`. -/
noncomputable def spline (x : ℝ) : ℝ := ∑ᶠ j : ℤ, c j * max 0 (1 - |x / h - j|)

/-- The rise of a spline from the node `j` to the next. -/
def rise (j : ℤ) : ℝ := c (j + 1) - c j

/-- The straight line that a spline follows from the node `j` to the next. -/
noncomputable def chord (j : ℤ) (x : ℝ) : ℝ := c j + rise c j * (x / h - j)

/-- The values `c` vanish outside the `n` nodes from `a` on, and at the first and last of them. -/
def Fits (a : ℤ) (n : ℕ) : Prop := ∀ j, j ≤ a ∨ a + n ≤ j + 1 → c j = 0

/-- The jump of the derivative `m + 1` of a product of splines at the node `j`, times `(-1) ^ m`. -/
noncomputable def jump (m : ℕ) (j : ℤ) : ℝ :=
  (if m = 0 then c j * (rise d j - rise d (j - 1)) + d j * (rise c j - rise c (j - 1))
    else 2 * (rise c (j - 1) * rise d (j - 1) - rise c j * rise d j)) / h ^ (m + 1)

theorem hasDerivAt_chord (j : ℤ) (x : ℝ) : HasDerivAt (chord h c j) (rise c j / h) x :=
  (((((hasDerivAt_id x).div_const h).sub_const _).const_mul _).const_add _).congr_deriv (by ring)

variable {h c} {a j : ℤ} {n : ℕ} {x : ℝ}

theorem spline_eq_chord (hx : x / h ∈ Set.Ioo (j : ℝ) (j + 1)) : spline h c x = chord h c j x := by
  rw [spline, finsum_eq_sum_of_support_subset (s := {j, j + 1}), sum_pair (by simp), chord, rise]
  --> ⊢ c j * max 0 (1 - |x / h - ↑j|) + c (j + 1) * max 0 (1 - |x / h - ↑(j + 1)|) = c j + (c (j + 1) - c j) * (x / h - ↑j)
  · push_cast
    --> ⊢ c j * max 0 (1 - |x / h - ↑j|) + c (j + 1) * max 0 (1 - |x / h - (↑j + 1)|) = …
    grind
  --> ⊢ (Function.support fun j => c j * max 0 (1 - |x / h - ↑j|)) ⊆ ↑{j, j + 1}
  · refine Function.support_subset_iff'.2 fun i hi => mul_eq_zero_of_right _ ?_
    --> i : ℤ;  hi : i ∉ ↑{j, j + 1}  ⊢ max 0 (1 - |x / h - ↑i|) = 0
    have : (i : ℝ) + 1 ≤ j ∨ j + 2 ≤ (i : ℝ) := by norm_cast; /-> ⊢ i + 1 ≤ j ∨ j + 2 ≤ i -/ grind
    grind

theorem deriv_spline (hx : x / h ∈ Set.Ioo (j : ℝ) (j + 1)) : deriv (spline h c) x = rise c j / h :=
  ((hasDerivAt_chord h c j x).congr_of_eventuallyEq <|
    Filter.eventually_of_mem ((isOpen_Ioo.preimage (continuous_id.div_const h)).mem_nhds hx)
      fun _ => spline_eq_chord).deriv

theorem Fits.flat (hc : Fits c a n) (hj : j < a ∨ a + n ≤ j + 1) : c j = 0 ∧ rise c j = 0 := by
  simp [rise, hc j (by omega), hc (j + 1) (by omega)]

variable (hh : 0 < h)
include hh

theorem spline_sub (j : ℤ) : spline h c (x - h * j) = spline h (fun i => c (i - j)) x := by
  rw [spline, ← finsum_comp_equiv (.subRight j)]
  --> ⊢ ∑ᶠ (i : ℤ), c ((Equiv.subRight j) i) * max 0 (1 - |(x - h * ↑j) / h - ↑((Equiv.subRight j) i)|) = spline h (fun i => c (i - j)) x
  simp [spline, sub_div, hh.ne']

/-- An integral is the sum of those between consecutive nodes. -/
theorem integral_eq_sum_cells {F : ℝ → ℝ} {f : ℤ → ℝ → ℝ}
    (hF : ∀ (j : ℤ) x, x / h ∈ Set.Ioo (j : ℝ) (j + 1) → F x = f j x)
    (hi : ∀ j s t, IntervalIntegrable (f j) volume s t)
    (h₀ : ∀ j, j < a ∨ a + n ≤ j + 1 → ∀ x, f j x = 0) :
    Integrable F ∧
    ∫ x, F x = ∑ i ∈ range n, ∫ x in h * ↑(a + i)..h * (↑(a + i) + 1), f (a + i) x := by
  let g (j : ℤ) := (Set.Ico (h * j) (h * (j + 1))).indicator (f j)
  have hg (j) : Integrable (g j) :=
    ((hi ..).1.congr_set_ae Ico_ae_eq_Ioc).integrable_indicator measurableSet_Ico
  have cells : F =ᵐ[volume] fun x => ∑ i ∈ range n, g (a + i) x := by
    filter_upwards [(Set.countable_range fun j : ℤ => j * h).ae_notMem volume] with x hx
    --> x : ℝ;  hx : x ∉ Set.range fun j => ↑j * h  ⊢ F x = ∑ i ∈ range n, g (a + ↑i) x
    simp only [g, Set.indicator_apply, Set.mem_Ico, ← le_div_iff₀' hh, ← div_lt_iff₀' hh,
      ← Int.floor_eq_iff]
    --> ⊢ F x = ∑ x_1 ∈ range n, if ⌊x / h⌋ = a + ↑x_1 then f (a + ↑x_1) x else 0
    rw [hF ⌊x / h⌋ x ⟨(Int.floor_le _).lt_of_ne fun e => hx ⟨_, (eq_div_iff hh.ne').1 e⟩,
        Int.lt_floor_add_one _⟩,
      sum_eq_single (⌊x / h⌋ - a).toNat] <;> grind
  rw [integral_congr_ae cells, integral_finsetSum _ fun _ _ => hg _]
  --> ⊢ Integrable F volume ∧ ∑ i ∈ range n, ∫ (a_1 : ℝ), g (a + ↑i) a_1 = …
  refine ⟨(integrable_finsetSum _ fun _ _ => hg _).congr cells.symm, sum_congr rfl fun i _ => ?_⟩
  --> i : ℕ;  x✝ : i ∈ range n
  --> ⊢ ∫ (a_1 : ℝ), g (a + ↑i) a_1 = ∫ (x : ℝ) in h * ↑(a + ↑i)..h * (↑(a + ↑i) + 1), f (a + ↑i) x
  rw [integral_indicator measurableSet_Ico, integral_Ico_eq_integral_Ioc,
    intervalIntegral.integral_of_le (by linarith)]

/-- A spline with finitely many nonzero values is a sum of tents, and so an admissible orbital. -/
theorem Fits.isOrbital (hc : Fits c a n) : IsOrbital (spline h c) := by
  have tent (j : ℤ) : IsOrbital fun x : ℝ => max 0 (1 - |x / h - j|) := by
    refine ⟨⟨_, .of_dist_le' (K := h⁻¹) fun x y => ?_⟩,
      .intro (isCompact_Icc (a := (j - 1) * h) (b := (j + 1) * h)) fun x hx => ?_⟩
    --> x y : ℝ  ⊢ dist (max 0 (1 - |x / h - ↑j|)) (max 0 (1 - |y / h - ↑j|)) ≤ h⁻¹ * dist x y
    · rw [dist_eq, dist_eq, ← abs_of_pos (inv_pos.2 hh), ← abs_mul, inv_mul_eq_div, sub_div]
      --> ⊢ |max 0 (1 - |x / h - ↑j|) - max 0 (1 - |y / h - ↑j|)| ≤ |x / h - y / h|
      grind
    --> x : ℝ;  hx : x ∉ Set.Icc ((↑j - 1) * h) ((↑j + 1) * h)  ⊢ max 0 (1 - |x / h - ↑j|) = 0
    · rw [Set.mem_Icc, ← le_div_iff₀ hh, ← div_le_iff₀ hh] at hx
      --> hx : ¬(↑j - 1 ≤ x / h ∧ x / h ≤ ↑j + 1)
      grind
  convert IsOrbital.sum tent (Ioo a (a + n)) c
  --> ⊢ spline h c x✝ = ∑ i ∈ Ioo a (a + ↑n), c i * max 0 (1 - |x✝ / h - ↑i|)
  exact finsum_eq_sum_of_support_subset _ <|
    Function.support_subset_iff'.2 fun j hj => mul_eq_zero_of_left (hc j (by grind)) _

theorem Fits.integral_deriv (hc : Fits c a n) :
    ∫ x, deriv (spline h c) x * deriv (spline h d) x =
      (∑ i ∈ range n, rise c (a + i) * rise d (a + i)) / h := by
  rw [(integral_eq_sum_cells hh (f := fun j _ => rise c j / h * (rise d j / h)) (a := a) (n := n)
      (fun j x hx => by simp only [deriv_spline hx]) (by simp) fun j hj => by simp [hc.flat hj]).2,
    sum_div]
  --> ⊢ ∑ i ∈ range n, ∫ (x : ℝ) in h * ↑(a + ↑i)..h * (↑(a + ↑i) + 1), rise c (a + ↑i) / h * (rise d (a + ↑i) / h) = ∑ i ∈ range n, rise c (a + ↑i) * rise d (a + ↑i) / h
  exact sum_congr rfl fun i _ => by rw [intervalIntegral.integral_const, smul_eq_mul]; /-> i : ℕ;  x✝ : i ∈ range n  ⊢ (h * (↑(a + ↑i) + 1) - h * ↑(a + ↑i)) * (rise c (a + ↑i) / h * (rise d (a + ↑i) / h)) = … -/ field

/-- **The integral of a product of splines** against any function. -/
theorem Fits.integral_tower (hc : Fits c a n) (hG : IsTower G) :
    Integrable (fun x => spline h c x * spline h d x * G 0 x) ∧
    ∫ x, spline h c x * spline h d x * G 0 x =
      ∑ i ∈ range n, ∑ m ∈ range 2, jump h c d m (a + i) * G (m + 2) (h * (a + i)) := by
  obtain ⟨hi, continuous, z, hd⟩ := hG
  --> hi : ∀ (a b : ℝ), IntervalIntegrable (G 0) volume a b;  continuous : ∀ (m : ℕ), Continuous (G (m + 1))
  --> z : ℝ;  hd : ∀ (m : ℕ) (x : ℝ), x ≠ z → HasDerivAt (G (m + 1)) (G m x) x
  have hi (j s t) := (hi s t).continuousOn_mul (g := fun x => chord h c j x * chord h d j x)
    (by unfold chord; /-> j : ℤ;  s t : ℝ  ⊢ ContinuousOn (fun x => (c j + rise c j * (x / h - ↑j)) * (d j + rise d j * (x / h - ↑j))) (Set.uIcc s t) -/ fun_prop)
  -- Between two nodes, three integrations by parts give this antiderivative.
  --> hi : ∀ (j : ℤ) (s t : ℝ), IntervalIntegrable (fun x => chord h c j x * chord h d j x * G 0 x) volume s t
  let A (j x) := chord h c j x * chord h d j x * G 1 x -
    (rise c j / h * chord h d j x + rise d j / h * chord h c j x) * G 2 x +
    2 * (rise c j / h) * (rise d j / h) * G 3 x
  have parts (j s t) : ∫ x in s..t, chord h c j x * chord h d j x * G 0 x = A j t - A j s := by
    refine integral_eq_of_hasDerivAt_off_countable _ _ (Set.countable_singleton z)
      (Continuous.continuousOn (by unfold A chord; fun_prop)) (fun x hx => ?_) (hi ..)
    --> x : ℝ;  hx : x ∈ Set.Ioo (min s t) (max s t) \ {z}
    --> ⊢ HasDerivAt (A j) (chord h c j x * chord h d j x * G 0 x) x
    have p (c) := hasDerivAt_chord h c j x
    --> p : ∀ (c : ℤ → ℝ), HasDerivAt (chord h c j) (rise c j / h) x
    have slope := ((p d).const_mul (rise c j / h)).fun_add ((p c).const_mul (rise d j / h))
    --> slope : HasDerivAt (fun i => rise c j / h * chord h d j i + rise d j / h * chord h c j i) (rise c j / h * (rise d j / h) + rise d j / h * (rise c j / h)) x
    exact (((((p c).fun_mul (p d)).mul (hd 0 x hx.2)).sub (slope.mul (hd 1 x hx.2))).add
      ((hd 2 x hx.2).const_mul _)).congr_deriv (by ring)
  refine (integral_eq_sum_cells hh (a := a) (n := n) (fun j x hx => by simp [spline_eq_chord hx]) hi
    fun j hj => by simp [chord, hc.flat hj]).imp_right (·.trans ?_)
  -- The sum over the cells telescopes, but for the jumps at the nodes.
  --> x✝ : ∫ (x : ℝ), spline h c x * spline h d x * G 0 x = ∑ i ∈ range n, ∫ (x : ℝ) in h * ↑(a + ↑i)..h * (↑(a + ↑i) + 1), chord h c (a + ↑i) x * chord h d (a + ↑i) x * G 0 x
  --> ⊢ ∑ i ∈ range n, ∫ (x : ℝ) in h * ↑(a + ↑i)..h * (↑(a + ↑i) + 1), chord h c (a + ↑i) x * chord h d (a + ↑i) x * G 0 x = …
  rw [← sub_eq_zero, ← sum_sub_distrib]
  --> ⊢ ∑ x ∈ range n, ((∫ (x_1 : ℝ) in h * ↑(a + ↑x)..h * (↑(a + ↑x) + 1), chord h c (a + ↑x) x_1 * chord h d (a + ↑x) x_1 * G 0 x_1) - ∑ m ∈ range 2, jump h c d m (a + ↑x) * G (m + 2) (h * (↑a + ↑x))) = 0
  convert sum_range_sub (fun i => A (a + i - 1) (h * (a + i))) n using 2 with i
  --> i : ℕ;  a✝ : i ∈ range n
  --> ⊢ (∫ (x : ℝ) in h * ↑(a + ↑i)..h * (↑(a + ↑i) + 1), chord h c (a + ↑i) x * chord h d (a + ↑i) x * G 0 x) - ∑ m ∈ range 2, jump h c d m (a + ↑i) * G (m + 2) (h * (↑a + ↑i)) = A (a + ↑(i + 1) - 1) (h * (↑a + ↑(i + 1))) - A (a + ↑i - 1) (h * (↑a + ↑i))
  · simp [parts, sum_range_succ, ← add_assoc]
    --> ⊢ A (a + ↑i) (h * (↑a + ↑i + 1)) - A (a + ↑i) (h * (↑a + ↑i)) - (jump h c d 0 (a + ↑i) * G 2 (h * (↑a + ↑i)) + jump h c d 1 (a + ↑i) * G 3 (h * (↑a + ↑i))) = A (a + ↑i) (h * (↑a + ↑i + 1)) - A (a + ↑i - 1) (h * (↑a + ↑i))
    simp [A, chord, jump, rise, hh.ne']
    ring
  --> ⊢ 0 = A (a + ↑n - 1) (h * (↑a + ↑n)) - A (a + ↑0 - 1) (h * (↑a + ↑0))
  · simp [A, chord, hc.flat]

/-- **The interaction of two products of splines**, as a sum over the lags between their nodes. -/
theorem Fits.integral_integral_tower (hc : Fits c 0 n) {c' : ℤ → ℝ} (hc' : Fits c' 0 n) (d' : ℤ → ℝ)
    (hG : IsTower G) (s : ℝ) :
    ∫ x, spline h c x * spline h d x *
        ∫ y, spline h c' (y - s) * spline h d' (y - s) * G 0 (x - y) =
      ∑ i ∈ range (2 * n), ∑ m ∈ range 2, ∑ l ∈ range 2,
        (-1) ^ l * (∑ j ∈ range n, jump h c d m (j + i - n) * jump h c' d' l j) *
          G (m + l + 4) (h * (i - n) - s) := by
  -- The inner integral is a sum of translates of antiderivatives.
  have inner (x) : ∫ y, spline h c' (y - s) * spline h d' (y - s) * G 0 (x - y) =
      ∑ p ∈ range n ×ˢ range 2,
        (-1) ^ p.2 * jump h c' d' p.2 p.1 * G (p.2 + 2) (x + -(h * p.1 + s)) := by
    rw [← integral_add_right_eq_self _ s, sum_product]
    --> ⊢ ∫ (x_1 : ℝ), spline h c' (x_1 + s - s) * spline h d' (x_1 + s - s) * G 0 (x - (x_1 + s)) ∂volume = ∑ x_1 ∈ range n, ∑ y ∈ range 2, (-1) ^ (x_1, y).2 * jump h c' d' (x_1, y).2 ↑(x_1, y).1 * G ((x_1, y).2 + 2) (x + -(h * ↑(x_1, y).1 + s))
    refine .trans ?_
      ((hc'.integral_tower d' hh (hG.comp_affine (a := -1) (by simp) (x - s))).2.trans ?_)
    --> ⊢ … = ∫ (x_1 : ℝ), spline h c' x_1 * spline h d' x_1 * (G 0 (-1 * x_1 + (x - s)) / (-1) ^ 0)
    · simp [sub_add_eq_sub_sub_swap, neg_add_eq_sub]
    --> ⊢ ∑ i ∈ range n, ∑ m ∈ range 2, jump h c' d' m (0 + ↑i) * (G (m + 2) (-1 * (h * (↑0 + ↑i)) + (x - s)) / (-1) ^ (m + 2)) = …
    · push_cast [div_eq_mul_inv, ← inv_pow, inv_neg_one]
      --> ⊢ ∑ x_1 ∈ range n, ∑ x_2 ∈ range 2, jump h c' d' x_2 (0 + ↑x_1) * (G (x_2 + 2) (-1 * (h * (0 + ↑x_1)) + (x - s)) * (-1) ^ (x_2 + 2)) = ∑ x_1 ∈ range n, ∑ x_2 ∈ range 2, (-1) ^ x_2 * jump h c' d' x_2 ↑x_1 * G (x_2 + 2) (x + -(h * ↑x_1 + s))
      ring_nf
  -- Each of those starts a tower for the outer one.
  have outer (p) (hp : p ∈ range n ×ˢ range 2) :=
    Fits.integral_tower d hh (a := p.1 - n) (n := 2 * n) (fun j hj => hc j (by grind))
      ((hG.drop (p.2 + 1)).comp_affine one_ne_zero (-(h * p.1 + s)))
  --> outer : ∀ p ∈ range n ×ˢ range 2, Integrable (fun x => spline h c x * spline h d x * (G (p.2 + 1 + 1 + 0) (1 * x + -(h * ↑p.1 + s)) / 1 ^ 0)) volume ∧ ∫ (x : ℝ), spline h c x * spline h d x * (G (p.2 + 1 + 1 + 0) (1 * x + -(h * ↑p.1 + s)) / 1 ^ 0) = ∑ i ∈ range (2 * n), ∑ m ∈ range 2, jump h c d m (↑p.1 - ↑n + ↑i) * (G (p.2 + 1 + 1 + (m + 2)) (1 * (h * (↑(↑p.1 - ↑n) + ↑i)) + -(h * ↑p.1 + s)) / 1 ^ (m + 2))
  simp only [one_mul, one_pow, div_one, add_zero] at outer
  --> outer : ∀ p ∈ range n ×ˢ range 2, Integrable (fun x => spline h c x * spline h d x * G (p.2 + 1 + 1) (x + -(h * ↑p.1 + s))) volume ∧ ∫ (x : ℝ), spline h c x * spline h d x * G (p.2 + 1 + 1) (x + -(h * ↑p.1 + s)) = ∑ x ∈ range (2 * n), ∑ x_1 ∈ range 2, jump h c d x_1 (↑p.1 - ↑n + ↑x) * G (p.2 + 1 + 1 + (x_1 + 2)) (h * (↑(↑p.1 - ↑n) + ↑x) + -(h * ↑p.1 + s))
  simp only [inner, mul_sum, mul_left_comm (spline h c _ * _)]
  --> ⊢ ∫ (x : ℝ), ∑ x_1 ∈ range n ×ˢ range 2, (-1) ^ x_1.2 * jump h c' d' x_1.2 ↑x_1.1 * (spline h c x * spline h d x * G (x_1.2 + 2) (x + -(h * ↑x_1.1 + s))) = ∑ x ∈ range (2 * n), ∑ x_1 ∈ range 2, ∑ x_2 ∈ range 2, (∑ i ∈ range n, (-1) ^ x_2 * (jump h c d x_1 (↑i + ↑x - ↑n) * jump h c' d' x_2 ↑i)) * G (x_1 + x_2 + 4) (h * (↑x - ↑n) - s)
  rw [integral_finsetSum _ fun p hp => (outer p hp).1.const_mul _,
    sum_congr rfl fun p hp => by rw [integral_const_mul, (outer p hp).2]]
  --> ⊢ ∑ p ∈ range n ×ˢ range 2, (-1) ^ p.2 * jump h c' d' p.2 ↑p.1 * ∑ x ∈ range (2 * n), ∑ x_1 ∈ range 2, jump h c d x_1 (↑p.1 - ↑n + ↑x) * G (p.2 + 1 + 1 + (x_1 + 2)) (h * (↑(↑p.1 - ↑n) + ↑x) + -(h * ↑p.1 + s)) = …
  simp only [mul_sum, sum_mul, sum_comm (s := range n ×ˢ range 2)]
  --> ⊢ ∑ x ∈ range (2 * n), ∑ y ∈ range 2, ∑ x_1 ∈ range n ×ˢ range 2, (-1) ^ x_1.2 * jump h c' d' x_1.2 ↑x_1.1 * (jump h c d y (↑x_1.1 - ↑n + ↑x) * G (x_1.2 + 1 + 1 + (y + 2)) (h * (↑(↑x_1.1 - ↑n) + ↑x) + -(h * ↑x_1.1 + s))) = ∑ x ∈ range (2 * n), ∑ x_1 ∈ range 2, ∑ x_2 ∈ range 2, ∑ i ∈ range n, … * …
  simp only [sum_product_right]
  --> ⊢ ∑ x ∈ range (2 * n), ∑ x_1 ∈ range 2, ∑ x_2 ∈ range 2, ∑ x_3 ∈ range n, (-1) ^ x_2 * jump h c' d' x_2 ↑x_3 * (jump h c d x_1 (↑x_3 - ↑n + ↑x) * G (x_2 + 1 + 1 + (x_1 + 2)) (h * (↑(↑x_3 - ↑n) + ↑x) + -(h * ↑x_3 + s))) = …
  congr! 4
  --> a✝³ : x✝³ ∈ range (2 * n);  a✝² : x✝² ∈ range 2;  a✝¹ : x✝¹ ∈ range 2;  a✝ : x✝ ∈ range n
  --> ⊢ (-1) ^ x✝¹ * jump h c' d' x✝¹ ↑x✝ * (jump h c d x✝² (↑x✝ - ↑n + ↑x✝³) * G (x✝¹ + 1 + 1 + (x✝² + 2)) (h * (↑(↑x✝ - ↑n) + ↑x✝³) + -(h * ↑x✝ + s))) = (-1) ^ x✝¹ * (jump h c d x✝² (↑x✝ + ↑x✝³ - ↑n) * jump h c' d' x✝¹ ↑x✝) * G (x✝² + x✝¹ + 4) (h * (↑x✝³ - ↑n) - s)
  push_cast
  --> ⊢ (-1) ^ x✝¹ * jump h c' d' x✝¹ ↑x✝ * (jump h c d x✝² (↑x✝ - ↑n + ↑x✝³) * G (x✝¹ + 1 + 1 + (x✝² + 2)) (h * (↑x✝ - ↑n + ↑x✝³) + -(h * ↑x✝ + s))) = …
  ring_nf

end Jellium.Crystal

end Jellium.Upper.Crystal.Splines

/-!
----------------------------------------------------------------------------------------------------
# Chapter 5. The upper bound from the crystal

`Crystal.not_isLowerBound` evaluates that energy for the weighted graph state in the data.

* `Crystal.Bands`: The potentials and the splines of the certificate
* `Crystal.Bonds`: The weighted graph of the certificate
* `Crystal.Levels`: The crystal of the certificate
* `Crystal.Peaks`: The sum over the reciprocal lattice
* `Crystal.Main`: The value of the crystal's bound
-/

section Jellium.Upper.Crystal.Bands

/-!
# The potentials and the splines of the certificate

This file reads Lines.py. Its two potentials enclose `1 / r` (`ae_mem_enclosure`), and its tables
are the integrals of their factors against its splines (`up_line_eq`). A *band* is one of the
splines along an axis, and axes of the same *kind* have the same bands.
-/

open MeasureTheory Finset Real Numerics
open scoped Shortcuts

namespace Jellium.Crystal

section Potentials

variable {c d x f F : ℝ}

@[simp] theorem up_climb_zero : up_climb c d x f F 0 = f := by rw [up_climb]; /-> ⊢ (if 0 = 0 then f else if 0 = 1 then F else (x * up_climb c d x f F (0 - 1) + d * up_climb c d x f F (0 - 2)) / (c + ↑0 - 1)) = f -/ rfl

@[simp] theorem up_climb_one : up_climb c d x f F 1 = F := by rw [up_climb]; /-> ⊢ (if 1 = 0 then f else if 1 = 1 then F else (x * up_climb c d x f F (1 - 1) + d * up_climb c d x f F (1 - 2)) / (c + ↑1 - 1)) = F -/ rfl

theorem up_climb_add_two (m : ℕ) :
    up_climb c d x f F (m + 2) =
      (x * up_climb c d x f F (m + 1) + d * up_climb c d x f F m) / (c + m + 1) := by
  rw [up_climb, ite_eq_right (by omega), ite_eq_right (by omega)]
  --> ⊢ (x * up_climb c d x f F (m + 2 - 1) + d * up_climb c d x f F (m + 2 - 2)) / (c + ↑(m + 2) - 1) = …
  push_cast
  --> ⊢ … / (c + (↑m + 2) - 1) = (x * up_climb c d x f F (m + 1) + d * up_climb c d x f F m) / (c + ↑m + 1)
  ring

/-- The recurrence of the numerics gives the repeated antiderivatives of `|x| ^ p`. -/
theorem isTower_up_power {p : ℝ} (hp : 0 < p + 1) : IsTower (up_power p) := by
  have one : up_power p 1 = fun x => x * exp (log x * p) / (p + 1) := by
    ext x
    --> x : ℝ  ⊢ up_power p 1 x = x * rexp (log x * p) / (p + 1)
    by_cases h : x = 0 <;> simp [up_power, h]
  refine .of_recurrence (d := 0) hp.le (fun m => funext fun _ => up_climb_add_two m)
    (fun x => by simp only [up_power, up_climb_zero]; /-> x : ℝ  ⊢ 0 ≤ if x = 0 then 0 else rexp (log |x| * p) -/ positivity)
    (by simp [up_power, mul_div_cancel₀ _ hp.ne', hasDerivAt_const]) (fun x hx => ?_) ?_
  --> x : ℝ;  hx : x ≠ 0  ⊢ HasDerivAt (up_power p 1) (up_power p 0 x) x
  · refine one ▸
      (((hasDerivAt_id' x).mul ((hasDerivAt_log hx).mul_const p).exp).div_const _).congr_deriv ?_
    --> ⊢ (1 * rexp (log x * p) + x * (rexp (log x * p) * (x⁻¹ * p))) / (p + 1) = up_power p 0 x
    simp only [up_power, up_climb_zero, ite_eq_right hx, log_abs]
    --> ⊢ (1 * rexp (log x * p) + x * (rexp (log x * p) * (x⁻¹ * p))) / (p + 1) = rexp (log x * p)
    field
  --> ⊢ ContinuousAt (up_power p 1) 0
  · refine one ▸ .div_const ?_ _
    --> ⊢ ContinuousAt (fun x => x * rexp (log x * p)) 0
    rw [ContinuousAt, zero_mul]
    --> ⊢ Filter.Tendsto (fun x => x * rexp (log x * p)) (nhds 0) (nhds 0)
    refine squeeze_zero_norm (fun x => ?_)
      ((continuous_abs.rpow_const fun _ => .inr hp.le).tendsto' 0 0 (by simp [hp.ne']))
    --> x : ℝ  ⊢ ‖x * rexp (log x * p)‖ ≤ |x| ^ (p + 1)
    by_cases h : x = 0 <;> simp [rpow_add_one' _ hp.ne', rpow_def_of_pos, h, mul_comm]

/-- Started from the error function, the recurrence of the numerics integrates a Gaussian
repeatedly. -/
theorem isTower_up_bell {s : ℝ} (hs : s ≠ 0) : IsTower (up_bell s) := by
  have h (x) : HasDerivAt (up_bell s 1) (up_bell s 0 x) x := by
    unfold up_bell
    --> ⊢ HasDerivAt (fun x => up_climb 0 (1 / (2 * s ^ 2)) x (rexp (-(s * x) ^ 2)) (√π / (2 * s) * erf (s * x)) 1) (up_climb 0 (1 / (2 * s ^ 2)) x (rexp (-(s * x) ^ 2)) (√π / (2 * s) * erf (s * x)) 0) x
    simp only [up_climb_one, up_climb_zero]
    --> ⊢ HasDerivAt (fun x => √π / (2 * s) * erf (s * x)) (rexp (-(s * x) ^ 2)) x
    exact ((((Continuous.integral_hasStrictDerivAt (by fun_prop) 0 _).hasDerivAt.comp x
      (hasDerivAt_const_mul s)).const_mul _).const_mul _).congr_deriv (by field)
  refine .of_recurrence le_rfl (fun m => funext fun _ => up_climb_add_two m)
    (by simp [up_bell, exp_nonneg]) (fun x => ?_) (fun x _ => h x) (h 0).continuousAt
  --> x : ℝ
  --> ⊢ HasDerivAt (fun x => 1 / (2 * s ^ 2) * up_bell s 0 x) (0 * up_bell s 1 x - x * up_bell s 0 x) x
  simp only [up_bell, up_climb_zero]
  --> ⊢ HasDerivAt (fun x => 1 / (2 * s ^ 2) * rexp (-(s * x) ^ 2)) (0 * up_climb 0 (1 / (2 * s ^ 2)) x (rexp (-(s * x) ^ 2)) (√π / (2 * s) * erf (s * x)) 1 - x * rexp (-(s * x) ^ 2)) x
  exact (((hasDerivAt_const_mul s).fun_pow 2).fun_neg.exp.const_mul _).congr_deriv
    (by push_cast; /-> ⊢ 1 / (2 * s ^ 2) * (rexp (-(s * x) ^ 2) * -(2 * (s * x) ^ 1 * s)) = … - x * rexp (-(s * x) ^ 2) -/ field)

theorem isTower_up_tower : ∀ t, IsTower (up_tower t)
  | 0 => isTower_up_power (p := -2 / 3) (by norm_num)
  | 1 => isTower_up_power (p := 0) (by norm_num)
  | _ + 2 => isTower_up_bell (exp_ne_zero _)

theorem isPotential_term (t : ℕ) : IsPotential fun x => ∏ k, up_tower t 0 (x k) :=
  isPotential_prod (isTower_up_tower t).integrable (by simp [up_tower, up_power, up_bell])

/-- The potentials below (0) and above (1) Coulomb's. -/
noncomputable def enclosure (above : ℕ) (x : Space) : ℝ :=
  ∑ t ∈ range up_terms, up_weight above t * ∏ k, up_tower t 0 (x k)

theorem isPotential_enclosure (above : ℕ) : IsPotential (enclosure above) :=
  .sum isPotential_term ..

/-- `3 / r ^ 2` is at most `|x y z| ^ (-2 / 3)`, by the inequality of the arithmetic and geometric
means. -/
theorem inv_sq_le_prod {x : Space} (hx : ∀ k, x k ≠ 0) :
    (‖x‖ ^ 2)⁻¹ ≤ (∏ k, up_tower 0 0 (x k)) / 3 := by
  have h := convexOn_exp.map_sum_le (t := univ) (w := fun _ => 3⁻¹) (p := fun k => log (x k ^ 2))
    (by simp) (by simp) (by simp)
  --> h : rexp (∑ i, 3⁻¹ • log (x.ofLp i ^ 2)) ≤ ∑ i, 3⁻¹ • rexp (log (x.ofLp i ^ 2))
  simp only [exp_log (sq_pos_iff.2 (hx _)), smul_eq_mul, ← mul_sum,
    ← EuclideanSpace.real_norm_sq_eq, le_inv_mul_iff₀ (zero_lt_three' ℝ)] at h
  --> h : 3 * rexp (3⁻¹ * ∑ i, log (x.ofLp i ^ 2)) ≤ ‖x‖ ^ 2
  refine (inv_anti₀ (by positivity) h).trans_eq ?_
  --> ⊢ (3 * rexp (3⁻¹ * ∑ i, log (x.ofLp i ^ 2)))⁻¹ = (∏ k, up_tower 0 0 (x.ofLp k)) / 3
  simp [up_tower, up_power, hx, ← exp_sum, ← exp_neg, ← mul_sum, ← sum_mul]
  --> ⊢ rexp (-(3⁻¹ * (2 * ∑ i, log (x.ofLp i)))) * 3⁻¹ = rexp ((∑ i, log (x.ofLp i)) * (-2 / 3)) / 3
  ring_nf

/-- Almost everywhere, `1 / r` lies between two sums of products along the axes. -/
theorem ae_mem_enclosure (h : 0 < up_spacing ∧ up_ripple < 1) :
    ∀ᵐ x : Space, enclosure 0 x ≤ ‖x‖⁻¹ ∧ ‖x‖⁻¹ ≤ enclosure 1 x := by
  filter_upwards [ae_all_iff.2 (ae_axis (volume.ae_ne 0)), volume.ae_ne 0] with x hx h₀
  --> x : Space;  hx : ∀ (i : Fin 3), x.ofLp i ≠ 0;  h₀ : x ≠ 0
  obtain ⟨hh, small⟩ := h
  --> hh : 0 < up_spacing;  small : up_ripple < 1
  obtain ⟨lower, upper⟩ := sum_gaussTerm_bounds hh (norm_pos_iff.2 h₀) up_start up_gaussians
  --> lower : ∑ n ∈ range up_gaussians, gaussTerm up_spacing ‖x‖ (up_start + up_spacing * ↑n) + gaussTail up_spacing (up_start - up_spacing) * rexp (-(rexp ((up_start - up_spacing) / 2) * ‖x‖) ^ 2) ≤ (1 + relativeError up_spacing) / ‖x‖
  --> upper : (1 - relativeError up_spacing) / ‖x‖ ≤ ∑ n ∈ range up_gaussians, gaussTerm up_spacing ‖x‖ (up_start + up_spacing * ↑n) + gaussTail up_spacing (up_start - up_spacing) + gaussTail up_spacing (-(up_start + up_spacing * ↑up_gaussians)) / ‖x‖ ^ 2
  have positive : 0 < up_ripple := div_pos three_pos (sub_pos.2 (one_lt_exp_iff.2 (by positivity)))
  have gauss (t) : ∏ k, up_tower (t + 2) 0 (x k) =
      exp (-(exp (up_logarithm (t + 2) / 2) * ‖x‖) ^ 2) := by
    simp [up_tower, up_bell, ← exp_sum, mul_pow, EuclideanSpace.real_norm_sq_eq, mul_sum]
  have flat (k) : up_tower 1 0 (x k) = 1 := by simp [up_tower, up_power, hx]
  have first : up_logarithm 2 = up_start - up_spacing := by unfold up_logarithm; /-> ⊢ up_start + up_spacing * (↑2 - 3) = up_start - up_spacing -/ ring
  have later (t : ℕ) : up_logarithm (t + 3) = up_start + up_spacing * t := by simp [up_logarithm]
  have := (hasSum_gaussWeight hh (-(up_start + up_spacing * up_gaussians))).nonneg
    fun _ => (gaussWeight_pos hh _).le
  --> this : 0 ≤ gaussTail up_spacing (-(up_start + up_spacing * ↑up_gaussians))
  grw [div_eq_mul_inv _ (‖x‖ ^ 2), inv_sq_le_prod hx] at upper
  --> upper : … ≤ … + … * ((∏ k, up_tower 0 0 (x.ofLp k)) / 3)
  refine ⟨.trans_eq' ((div_le_iff₀' (by positivity : 0 < 1 + up_ripple)).2 lower) ?_,
      .trans_eq ((le_div_iff₀' (sub_pos.2 small)).2 upper) ?_⟩ <;>
    · simp only [enclosure, up_weight, ← gaussWeight.eq_1, ← gaussTail.eq_1, up_terms,
        sum_range_succ']
      simp [gauss, flat, first, later, div_mul_eq_mul_div, ← sum_div, ← gaussTerm.eq_1]
      ring

end Potentials

variable (k a b : ℕ)

/-! ### The splines -/

/-- The values at the nodes of the band `a`, for the axes of the kind `k`. -/
noncomputable def nodeValue (j : ℤ) : ℝ := up_node k a j.toNat

/-- The spline of the band `a`, for the axes of the kind `k`. -/
noncomputable def band : ℝ → ℝ := spline (up_step k) (nodeValue k a)

theorem up_half_step_pos : 0 < up_half_step k := exp_pos _

theorem up_step_pos : 0 < up_step k := div_pos (exp_pos _) (Nat.cast_pos.2 (Nat.succ_pos _))

theorem up_half_step_eq : up_half_step k = up_step k * up_stride k :=
  (div_mul_cancel₀ _ (Nat.cast_ne_zero.2 (Nat.succ_ne_zero _))).symm

theorem fits_nodeValue : Fits (nodeValue k a) 0 up_nodes := fun _ _ => ite_eq_right (by omega)

theorem isOrbital_band : IsOrbital (band k a) := (fits_nodeValue k a).isOrbital (up_step_pos k)

/-- A shift by whole half-steps takes nodes to nodes. -/
theorem band_sub (j : ℤ) (x : ℝ) :
    band k b (x - up_half_step k * j) =
      spline (up_step k) (fun i => nodeValue k b (i - j * up_stride k)) x := by
  rw [← spline_sub (up_step_pos k), band, up_half_step_eq]
  --> ⊢ spline (up_step k) (nodeValue k b) (x - up_step k * ↑(up_stride k) * ↑j) = spline (up_step k) (nodeValue k b) (x - up_step k * ↑(j * ↑(up_stride k)))
  push_cast
  --> ⊢ … = spline (up_step k) (nodeValue k b) (x - up_step k * (↑j * ↑(up_stride k)))
  ring_nf

theorem rise_nodeValue (j : ℤ) : rise (nodeValue k a) j = up_rise k a j.toNat := by
  unfold rise nodeValue up_rise up_node
  --> ⊢ ((if 1 < (j + 1).toNat ∧ (j + 1).toNat + 1 < up_nodes then up_sample k a (j + 1).toNat else 0) - if 1 < j.toNat ∧ j.toNat + 1 < up_nodes then up_sample k a j.toNat else 0) = (if 1 < j.toNat + 1 ∧ j.toNat + 1 + 1 < up_nodes then up_sample k a (j.toNat + 1) else 0) - if 1 < j.toNat ∧ j.toNat + 1 < up_nodes then up_sample k a j.toNat else 0
  grind

theorem jump_nodeValue (m : ℕ) (v j : ℤ) :
    jump (up_step k) (nodeValue k a) (fun i => nodeValue k b (i - v)) m j =
      up_kink k a b j.toNat (j - v).toNat m / up_step k ^ (m + 1) := by
  have h (c j) : rise (fun i => c (i - v)) j = rise c (j - v) := by simp [rise, add_sub_right_comm]
  simp only [jump, h, rise_nodeValue, sub_right_comm j 1, Int.pred_toNat]
  --> ⊢ (if m = 0 then nodeValue k a j * (up_rise k b (j - v).toNat - up_rise k b ((j - v).toNat - 1)) + nodeValue k b (j - v) * (up_rise k a j.toNat - up_rise k a (j.toNat - 1)) else 2 * (up_rise k a (j.toNat - 1) * up_rise k b ((j - v).toNat - 1) - up_rise k a j.toNat * up_rise k b (j - v).toNat)) / up_step k ^ (m + 1) = …
  rfl

theorem up_kink_eq_zero {i j : ℕ} (h : i = 0 ∨ j = 0) (m : ℕ) : up_kink k a b i j m = 0 := by
  obtain rfl | rfl := h <;> simp [up_kink, up_rise, up_node]

theorem up_jump_eq (o m : ℕ) (j : ℤ) :
    up_jump k o a b m j.toNat = jump (up_step k) (nodeValue k a)
      (fun i => nodeValue k b (i - (up_reach - o) * up_stride k)) m j := by
  rw [jump_nodeValue, up_jump]
  --> ⊢ up_kink k a b j.toNat (j.toNat + o * up_stride k - up_reach * up_stride k) m / up_step k ^ (m + 1) = up_kink k a b j.toNat (j - (↑up_reach - ↑o) * ↑(up_stride k)).toNat m / up_step k ^ (m + 1)
  obtain h | h := le_total j 0
  --> h : j ≤ 0
  · simp [up_kink_eq_zero, h]
  --> h : 0 ≤ j
  · congr 2
    --> ⊢ j.toNat + o * up_stride k - up_reach * up_stride k = (j - (↑up_reach - ↑o) * ↑(up_stride k)).toNat
    grind

/-- The overlap of two splines that are `j` half-steps apart is a finite sum over their kinks. -/
theorem up_overlap_eq (j : ℕ) :
    up_overlap k a b j = ∫ x, band k a x * band k b (x - up_half_step k * (j : ℤ)) := by
  have hh := up_step_pos k
  --> hh : 0 < up_step k
  have h (d) := ((fits_nodeValue k a).integral_tower d hh isTower_pow).2
  --> h : ∀ (d : ℤ → ℝ), ∫ (x : ℝ), spline (up_step k) (nodeValue k a) x * spline (up_step k) d x * (x ^ 0 / ↑(Nat.factorial 0)) = ∑ i ∈ range up_nodes, ∑ m ∈ range 2, jump (up_step k) (nodeValue k a) d m (0 + ↑i) * ((up_step k * (↑0 + ↑i)) ^ (m + 2) / ↑(m + 2).factorial)
  simp only [pow_zero, Nat.factorial_zero, Nat.cast_one, div_one, mul_one] at h
  --> h : ∀ (d : ℤ → ℝ), ∫ (x : ℝ), … = …
  simp only [band_sub]
  --> ⊢ up_overlap k a b j = ∫ (x : ℝ), band k a x * spline (up_step k) (fun i => nodeValue k b (i - ↑j * ↑(up_stride k))) x
  rw [band, h, up_overlap, mul_sum]
  --> ⊢ ∑ i ∈ range up_nodes, up_step k / 6 * (↑(i ^ 2) * (3 * (fun i m => up_kink k a b i (i - j * up_stride k) m) i 0 + ↑i * (fun i m => up_kink k a b i (i - j * up_stride k) m) i 1)) = ∑ i ∈ range up_nodes, ∑ m ∈ range 2, jump (up_step k) (nodeValue k a) … m (0 + ↑i) * ((up_step k * (↑0 + ↑i)) ^ (m + 2) / ↑(m + 2).factorial)
  refine sum_congr rfl fun i _ => ?_
  --> i : ℕ;  x✝ : i ∈ range up_nodes
  --> ⊢ up_step k / 6 * (↑(i ^ 2) * (3 * (fun i m => up_kink k a b i (i - j * up_stride k) m) i 0 + ↑i * (fun i m => up_kink k a b i (i - j * up_stride k) m) i 1)) = ∑ m ∈ range 2, jump (up_step k) (nodeValue k a) (fun i => nodeValue k b (i - ↑j * ↑(up_stride k))) m (0 + ↑i) * ((up_step k * (↑0 + ↑i)) ^ (m + 2) / ↑(m + 2).factorial)
  simp only [jump_nodeValue, zero_add, ← Nat.cast_mul, Int.toNat_sub]
  --> ⊢ up_step k / 6 * (↑(i ^ 2) * (3 * up_kink k a b i (i - j * up_stride k) 0 + ↑i * up_kink k a b i (i - j * up_stride k) 1)) = ∑ x ∈ range 2, up_kink k a b (↑i).toNat (i - j * up_stride k) x / up_step k ^ (x + 1) * ((up_step k * (↑0 + ↑i)) ^ (x + 2) / ↑(x + 2).factorial)
  simp [sum_range_succ, Nat.factorial]
  --> ⊢ up_step k / 6 * (↑i ^ 2 * …) = up_kink k a b i (i - j * up_stride k) 0 / up_step k * ((up_step k * ↑i) ^ 2 / (1 + 1)) + up_kink k a b i (i - j * up_stride k) 1 / up_step k ^ 2 * ((up_step k * ↑i) ^ 3 / ((1 + 1 + 1) * (1 + 1)))
  field

/-- Splines that are far apart don't overlap. -/
theorem up_overlap_eq_zero {j : ℕ} (h : up_nodes / up_stride k < j) : up_overlap k a b j = 0 := by
  have := Nat.lt_mul_of_div_lt h (Nat.succ_pos _)
  --> this : up_nodes < j * up_stride k
  refine mul_eq_zero_of_right _ (sum_eq_zero fun i hi => ?_)
  --> i : ℕ;  hi : i ∈ range up_nodes
  --> ⊢ ↑(i ^ 2) * (3 * (fun i m => up_kink k a b i (i - j * up_stride k) m) i 0 + ↑i * (fun i m => up_kink k a b i (i - j * up_stride k) m) i 1) = 0
  simp [up_kink_eq_zero, show i - j * up_stride k = 0 by grind]

theorem up_stiffness_eq : up_stiffness k a b = ∫ x, deriv (band k a) x * deriv (band k b) x := by
  simp [band, (fits_nodeValue k a).integral_deriv _ (up_step_pos k), rise_nodeValue, up_stiffness]

/-- One axis's factor in a direct or an exchange integral, for the term `t` of the potential. The
sites' separation enters between the two charges in the former, and within each in the latter. -/
theorem up_line_eq (exchange o c d t : ℕ) :
    letI within := up_half_step k * (up_reach - ↑(if exchange = 0 then up_reach else o) : ℤ)
    letI between := up_half_step k * (up_reach - ↑(if exchange = 0 then o else up_reach))
    up_line exchange k o a b c d t =
      ∫ x, band k a x * band k b (x - within) *
        ∫ y, band k c (y - between) * band k d (y - between - within) * up_tower t 0 (x - y) := by
  simp only [band_sub]
  --> ⊢ up_line exchange k o a b c d t = ∫ (x : ℝ), band k a x * spline (up_step k) (fun i => nodeValue k b (i - … * ↑(up_stride k))) x * ∫ (y : ℝ), … * spline (up_step k) (fun i => nodeValue k d (i - … * ↑(up_stride k))) (y - up_half_step k * (↑up_reach - ↑(if exchange = 0 then o else up_reach))) * up_tower t 0 (x - y)
  rw [band, band, (fits_nodeValue k a).integral_integral_tower _ (up_step_pos k)
    (fits_nodeValue k c) _ (isTower_up_tower t)]
  --> ⊢ up_line exchange k o a b c d t = ∑ i ∈ range (2 * up_nodes), ∑ m ∈ range 2, ∑ l ∈ range 2, ((-1) ^ l * ∑ j ∈ range up_nodes, jump (up_step k) (nodeValue k a) … m (↑j + ↑i - ↑up_nodes) * jump (up_step k) (nodeValue k c) … l ↑j) * up_tower t (m + l + 4) (up_step k * (↑i - ↑up_nodes) - …)
  simp only [up_line, up_lagged, up_smoothed, ← up_jump_eq, ← Nat.cast_add, Int.toNat_sub,
    Int.toNat_natCast, up_half_step_eq]
  congr! 5
  --> a✝² : x✝² ∈ range (2 * up_nodes);  a✝¹ : x✝¹ ∈ range 2;  a✝ : x✝ ∈ range 2
  --> ⊢ up_step k * (↑(x✝² + … * up_stride k) - ↑up_nodes - ↑(up_reach * up_stride k)) = up_step k * (↑x✝² - ↑up_nodes) - up_step k * ↑(up_stride k) * (↑up_reach - ↑(if exchange = 0 then o else up_reach))
  push_cast
  --> ⊢ up_step k * (↑x✝² + (if exchange = 0 then ↑o else ↑up_reach) * ↑(up_stride k) - ↑up_nodes - ↑up_reach * ↑(up_stride k)) = up_step k * (↑x✝² - ↑up_nodes) - up_step k * ↑(up_stride k) * (↑up_reach - if exchange = 0 then ↑o else ↑up_reach)
  ring

end Jellium.Crystal

end Jellium.Upper.Crystal.Bands

section Jellium.Upper.Crystal.Bonds

/-!
# The weighted graph of the certificate

This file reads Sites.py, which lists the sites within two bonds of the origin. We build the
weighted graph, and show that the tables are its density matrices (`GraphChecks.oneSite_eq` and
`GraphChecks.up_two_eq`). All other sites are independent of the origin
(`GraphChecks.twoSites_eq_kronecker`).
-/

open Finset Numerics
open scoped Shortcuts ComplexConjugate Kronecker

namespace Jellium.Crystal

/-- What numerics.py asserts about the graph. -/
structure GraphChecks : Prop where
  bonds_lt : up_bonds < up_sites
  origin : ∀ k < 3, up_site 0 k = up_reach
  /-- The sites lie on the body-centred lattice. -/
  parity : ∀ r < up_sites, ∀ k < 2, up_site r k % 2 = up_site r 2 % 2
  /-- No site is listed twice. -/
  distinct : ∀ r < up_sites, up_minus r 0 = r
  /-- The list has every site within two bonds of the origin. -/
  closed : ∀ i < up_bonds + 1, ∀ j < up_bonds + 1, i = j ∨ 0 < up_minus i j
  total_pos : 0 < up_total
  /-- A bond looks the same from both its ends. -/
  symmetric : ∀ r < up_sites, ∀ s < up_levels, ∀ t < up_levels,
    up_angle (up_minus 0 r) t s = up_angle r s t
  damping_pos : ∀ r < up_sites, ∀ s < up_levels, ∀ t < up_levels,
    0 < up_damping r s t 0 ^ 2 + up_damping r s t 1 ^ 2

/-- The complex number with the parts `f 0` and `f 1`. -/
abbrev ofParts (f : ℕ → ℝ) : ℂ := ⟨f 0, f 1⟩

theorem mk_times (a b x y : ℝ) :
    (⟨up_times a b x y 0, up_times a b x y 1⟩ : ℂ) = ⟨a, b⟩ * ⟨x, y⟩ := rfl

theorem mk_sum (n : ℕ) (f g : ℕ → ℝ) :
    (⟨∑ i ∈ range n, f i, ∑ i ∈ range n, g i⟩ : ℂ) = ∑ i ∈ range n, ⟨f i, g i⟩ := by
  simp [Complex.ext_iff]

theorem mk_mul (r a b : ℝ) : (⟨r * a, r * b⟩ : ℂ) = r * ⟨a, b⟩ := by simp [Complex.ext_iff]

theorem mk_div (r a b : ℝ) : (⟨a / r, b / r⟩ : ℂ) = ⟨a, b⟩ / r := by simp [Complex.ext_iff]

theorem mk_neg (a b : ℝ) : (⟨a, -b⟩ : ℂ) = conj ⟨a, b⟩ := rfl

theorem norm_mk_sq (a b : ℝ) : ‖(⟨a, b⟩ : ℂ)‖ ^ 2 = a ^ 2 + b ^ 2 := by
  rw [Complex.sq_norm, Complex.normSq_mk, sq, sq]

/-! ### The list of sites -/

/-- The coordinates of a site of a body-centred lattice, in half-steps. -/
def halfSteps (m : Site) : Fin 3 → ℤ := ![2 * m 0 + m 2, 2 * m 1 + m 2, m 2]

/-- The site at the place `r` of the list. -/
noncomputable def site (r : ℕ) : Site :=
  ![(up_site r 2 - up_site r 0) / 2, (up_site r 2 - up_site r 1) / 2, up_reach - up_site r 2]

/-- The place of a site in the list, or 0 if it isn't there. -/
noncomputable def place (R : Site) : ℕ := ∑ r ∈ range up_sites, if site r = R then r else 0

theorem exists_site {R : Site} (h : place R ≠ 0) : ∃ r < up_sites, site r = R :=
  (exists_ne_zero_of_sum_ne_zero h).imp (by grind)

namespace GraphChecks

variable (h : GraphChecks) {r i j : ℕ} {R : Site} (s S t T : Fin up_levels)
include h

theorem site_zero : site 0 = 0 := by simp [site, h.origin]

theorem halfSteps_site (hr : r < up_sites) :
    ∀ k, halfSteps (site r) k = up_reach - up_site r k := by
  have := h.parity r hr 0
  --> this : 0 < 2 → up_site r 0 % 2 = up_site r 2 % 2
  have := h.parity r hr 1
  --> this : 1 < 2 → up_site r 1 % 2 = up_site r 2 % 2
  simp [Fin.forall_fin_succ, halfSteps, site]
  --> ⊢ 2 * ((↑(up_site r 2) - ↑(up_site r 0)) / 2) + (↑up_reach - ↑(up_site r 2)) = ↑up_reach - ↑(up_site r 0) ∧ 2 * ((↑(up_site r 2) - ↑(up_site r 1)) / 2) + (↑up_reach - ↑(up_site r 2)) = ↑up_reach - ↑(up_site r 1)
  omega

theorem up_minus_eq (hi : i < up_sites) (hj : j < up_sites) :
    up_minus i j = place (site i - site j) := by
  refine sum_congr rfl fun r hr => if_congr ?_ rfl rfl
  --> r : ℕ;  hr : r ∈ range up_sites
  --> ⊢ up_site r 0 + up_site j 0 = up_site i 0 + up_reach ∧ up_site r 1 + up_site j 1 = up_site i 1 + up_reach ∧ up_site r 2 + up_site j 2 = up_site i 2 + up_reach ↔ site r = site i - site j
  have := And.intro (h.halfSteps_site (mem_range.1 hr))
    (And.intro (h.halfSteps_site hi) (h.halfSteps_site hj))
  --> this : (∀ (k : Fin 3), halfSteps (site r) k = ↑up_reach - ↑(up_site r ↑k)) ∧ (∀ (k : Fin 3), halfSteps (site i) k = ↑up_reach - ↑(up_site i ↑k)) ∧ ∀ (k : Fin 3), halfSteps (site j) k = ↑up_reach - ↑(up_site j ↑k)
  simp [funext_iff, Fin.forall_fin_succ, halfSteps] at this ⊢
  --> ⊢ … ↔ site r 0 = site i 0 - site j 0 ∧ site r 1 = site i 1 - site j 1 ∧ site r 2 = site i 2 - site j 2
  omega

theorem up_minus_zero (hr : r < up_sites) : up_minus 0 r = place (-site r) := by
  rw [h.up_minus_eq hr.pos hr, h.site_zero, zero_sub]

theorem place_site (hr : r < up_sites) : place (site r) = r := by
  simpa [h.up_minus_eq hr hr.pos, h.site_zero] using h.distinct r hr

theorem place_zero : place 0 = 0 := h.site_zero ▸ h.place_site h.bonds_lt.pos

theorem site_eq_zero (hr : r < up_sites) : site r = 0 ↔ r = 0 :=
  ⟨fun e => by rw [← h.place_site hr, e, h.place_zero], (· ▸ h.site_zero)⟩

theorem site_place (hR : place R ≠ 0) : site (place R) = R := by
  obtain ⟨r, hr, rfl⟩ := exists_site hR
  --> r : ℕ;  hr : r < up_sites;  hR : place (site r) ≠ 0  ⊢ site (place (site r)) = site r
  rw [h.place_site hr]

theorem place_lt (R : Site) : place R < up_sites := by
  by_contra! large
  --> large : up_sites ≤ place R  ⊢ False
  obtain ⟨r, hr, rfl⟩ := exists_site (h.bonds_lt.trans_le large).ne_bot
  --> r : ℕ;  hr : r < up_sites;  large : up_sites ≤ place (site r)
  exact hr.not_ge (h.place_site hr ▸ large)

theorem up_angle_neg (R : Site) : up_angle (place (-R)) t s = up_angle (place R) s t := by
  wlog hR : place R ≠ 0 generalizing R s t
  --> this : ∀ (s t : Fin up_levels) (R : Site), place R ≠ 0 → up_angle (place (-R)) ↑t ↑s = up_angle (place R) ↑s ↑t
  --> hR : ¬place R ≠ 0
  · by_cases hR' : place (-R) = 0
    --> hR' : place (-R) = 0
    · simp [up_angle, not_not.1 hR, hR']
    --> hR' : ¬place (-R) = 0
    · rw [← this t s _ hR', neg_neg]
  --> hR : place R ≠ 0
  rw [← h.symmetric _ (h.place_lt R) s s.2 t t.2, h.up_minus_zero (h.place_lt R), h.site_place hR]

theorem exists_bond (hR : (fun s t : Fin up_levels => up_angle (place R) s t) ≠ 0) :
    ∃ i < up_bonds, site (i + 1) = R := by
  have : 0 < place R ∧ place R ≤ up_bonds :=
    by_contra fun e => hR (funext₂ fun _ _ => ite_eq_right e)
  exact ⟨place R - 1, by omega, by rw [Nat.sub_add_cancel this.1, h.site_place this.1.ne']⟩

/-! ### The density matrices -/

/-- The weighted graph of the certificate. -/
noncomputable def graph : WeightedGraph Site (Fin up_levels) where
  amplitude s := up_amplitude s
  angle R s t := up_angle (place R) s t
  sum_sq := by
    --> ⊢ ∑ s, up_amplitude ↑s ^ 2 = 1
    simp only [up_amplitude, div_pow, ← sum_div, Real.sq_sqrt h.total_pos.le]
    --> ⊢ (∑ i, up_initial ↑i ^ 2) / up_total = 1
    rw [div_eq_one_iff_eq h.total_pos.ne', up_total, sum_range]
  finite := ((Set.finite_Iio up_bonds).image _).subset fun _ => h.exists_bond
  angle_zero := by simp [h.place_zero, up_angle, funext_iff]
  angle_neg R s t := h.up_angle_neg s t R

theorem place_bond (hi : i ≤ up_bonds) : place (site i) = i := h.place_site (hi.trans_lt h.bonds_lt)

/-- A product over all sites, whose factors are 1 where there is no bond. -/
theorem finprod_bonds {f : Site → ℂ} (hf : ∀ m, h.graph.angle m = 0 → f m = 1) :
    ∏ᶠ m, f m = ∏ i ∈ range up_bonds, f (site (i + 1)) := by
  rw [← prod_image fun i hi j hj e => by have := @h.place_bond; /-> i : ℕ;  hi : i ∈ ↑(range up_bonds);  j : ℕ;  hj : j ∈ ↑(range up_bonds);  e : site (i + 1) = site (j + 1);  this : ∀ {i : ℕ}, i ≤ up_bonds → place (site i) = i  ⊢ i = j -/ grind]
  --> ⊢ ∏ᶠ (m : Site), f m = ∏ x ∈ image (fun i => site (i + 1)) (range up_bonds), f x
  exact finprod_eq_prod_of_mulSupport_subset _ fun m hm => by
    --> m : Site;  hm : m ∈ Function.mulSupport f  ⊢ m ∈ ↑(image (fun i => site (i + 1)) (range up_bonds))
    simpa using h.exists_bond (mt (hf m) hm)

theorem turn_eq : h.graph.turn R s t T = ofParts (up_turn (place R) s t T) :=
  Complex.ext (Complex.exp_ofReal_mul_I_re _) (Complex.exp_ofReal_mul_I_im _)

theorem damping_eq : h.graph.damping R s t = ofParts (up_damping (place R) s t) := by
  simp only [WeightedGraph.damping, turn_eq, ofParts, up_damping, mk_sum, mk_mul,
    Complex.ofReal_pow]
  --> ⊢ ∑ x, ↑(h.graph.amplitude x) ^ 2 * { re := up_turn (place R) (↑s) (↑t) (↑x) 0, im := up_turn (place R) (↑s) (↑t) (↑x) 1 } = ∑ x ∈ range up_levels, ↑(up_amplitude x) ^ 2 * { re := up_turn (place R) (↑s) (↑t) x 0, im := up_turn (place R) (↑s) (↑t) x 1 }
  rw [sum_range]
  --> ⊢ … = ∑ i, ↑(up_amplitude ↑i) ^ 2 * { re := up_turn (place R) (↑s) (↑t) (↑i) 0, im := up_turn (place R) (↑s) (↑t) (↑i) 1 }
  rfl

theorem damping_ne_zero (R s t) : h.graph.damping R s t ≠ 0 := by
  simpa [damping_eq, ← norm_mk_sq] using (h.damping_pos _ (h.place_lt R) s s.2 t t.2).ne'

theorem twist_eq : h.graph.twist R s t T = ofParts (up_twist (place R) s t T) := by
  simp only [WeightedGraph.twist, turn_eq, damping_eq, ofParts, up_twist, mk_div, mk_times, mk_neg]
  rw [← norm_mk_sq, Complex.ofReal_pow, ← Complex.mul_conj', mul_div_mul_right]
  --> ⊢ (starRingEnd ℂ) { re := up_damping (place R) (↑s) (↑t) 0, im := up_damping (place R) (↑s) (↑t) 1 } ≠ 0
  simpa [damping_eq] using h.damping_ne_zero R s t

/-- The last row of `up_one` is the density matrix of one site. -/
theorem oneSite_eq : h.graph.state.oneSite s t = ofParts (up_one up_bonds s t) := by
  rw [h.graph.oneSite_apply, h.finprod_bonds fun _ e => h.graph.damping_eq_one e s t,
    prod_congr rfl fun i hi => by rw [damping_eq, h.place_bond (mem_range.1 hi)]]
  --> ⊢ ↑(h.graph.amplitude s) * ↑(h.graph.amplitude t) * ∏ i ∈ range up_bonds, ofParts (up_damping i.succ ↑s ↑t) = ofParts (up_one up_bonds ↑s ↑t)
  induction up_bonds with
  --> ⊢ … * ∏ i ∈ range 0, ofParts (up_damping i.succ ↑s ↑t) = ofParts (up_one 0 ↑s ↑t)
  | zero => simp [up_one.eq_1 0, Complex.ext_iff, graph]
  --> i : ℕ
  --> ih : ↑(h.graph.amplitude s) * ↑(h.graph.amplitude t) * ∏ i ∈ range i, ofParts (up_damping i.succ ↑s ↑t) = ofParts (up_one i ↑s ↑t)
  --> ⊢ … * ∏ i ∈ range (i + 1), ofParts (up_damping i.succ ↑s ↑t) = ofParts (up_one (i + 1) ↑s ↑t)
  | succ i ih => simp only [prod_range_succ, ← mul_assoc, ih, ofParts, up_one.eq_1 (i + 1)]; rfl

theorem shared_eq (m n : Site) :
    h.graph.shared m n (s, S) (t, T) = ofParts (up_shared (place m) (place n) s S t T) := by
  unfold up_shared
  --> ⊢ h.graph.shared m n (s, S) (t, T) = ofParts fun c => if 0 < place n ∧ place n ≤ up_bonds then ∑ u ∈ range up_levels, up_times (up_arm (place m) (↑s) (↑t) u 0) (up_arm (place m) (↑s) (↑t) u 1) (up_arm (place n) (↑S) (↑T) u 0) (up_arm (place n) (↑S) (↑T) u 1) c else ↑(1 - c)
  split_ifs with bond
  --> bond : 0 < place n ∧ place n ≤ up_bonds  ⊢ h.graph.shared m n (s, S) (t, T) = ofParts fun c => …
  · simp only [WeightedGraph.shared, twist_eq, ofParts, mk_sum, mk_times, up_arm, mk_mul]
    rw [sum_range]
    rfl
  --> bond : ¬(0 < place n ∧ place n ≤ up_bonds)
  --> ⊢ h.graph.shared m n (s, S) (t, T) = ofParts fun c => ↑(1 - c)
  · rw [h.graph.shared_eq_one h.damping_ne_zero (.inr (funext₂ fun _ _ => ite_eq_right bond))]
    --> ⊢ 1 = ofParts fun c => ↑(1 - c)
    simp [Complex.ext_iff]

theorem up_chain_eq (hr : r < up_sites) (hi : i ≤ up_bonds) (x y : ℝ) :
    up_chain r s S t T x y i = (⟨x, y⟩ *
      ∏ j ∈ range i, h.graph.shared (site (j + 1)) (site (j + 1) - site r) (s, S) (t, T)).re := by
  induction i generalizing x y with
  --> hi : 0 ≤ up_bonds
  --> ⊢ up_chain r (↑s) (↑S) (↑t) (↑T) x y 0 = ({ re := x, im := y } * ∏ j ∈ range 0, …).re
  | zero => rw [up_chain]; /-> ⊢ (if 0 = 0 then x else up_chain r (↑s) (↑S) (↑t) (↑T) (up_times x y (up_shared 0 (up_minus 0 r) (↑s) (↑S) (↑t) (↑T) 0) (up_shared 0 (up_minus 0 r) (↑s) (↑S) (↑t) (↑T) 1) 0) (up_times x y (up_shared 0 (up_minus 0 r) (↑s) (↑S) (↑t) (↑T) 0) (up_shared 0 (up_minus 0 r) (↑s) (↑S) (↑t) (↑T) 1) 1) (0 - 1)) = … -/ simp
  | succ i ih =>
    --> ih : i ≤ up_bonds → ∀ (x y : ℝ), up_chain r (↑s) (↑S) (↑t) (↑T) x y i = ({ re := x, im := y } * ∏ j ∈ range i, h.graph.shared (site (j + 1)) (site (j + 1) - site r) (s, S) (t, T)).re
    --> hi : i + 1 ≤ up_bonds
    --> ⊢ up_chain r (↑s) (↑S) (↑t) (↑T) x y (i + 1) = ({ re := x, im := y } * ∏ j ∈ range (i + 1), …).re
    rw [up_chain, prod_range_succ_comm, ← mul_assoc, shared_eq, h.place_bond hi,
      ← h.up_minus_eq (hi.trans_lt h.bonds_lt) hr]
    exact ih (by omega) ..

/-- `up_two` multiplies a number by an entry of the density matrix of two sites, and takes the real
part. -/
theorem up_two_eq (hr : r < up_sites) (h₀ : r ≠ 0) (x y : ℝ) :
    up_two r s S t T x y = (h.graph.state.twoSites (site r) (s, S) (t, T) * ⟨x, y⟩).re := by
  rw [h.graph.twoSites_apply h.damping_ne_zero ((h.site_eq_zero hr).not.2 h₀),
    h.finprod_bonds fun _ e => h.graph.shared_eq_one h.damping_ne_zero (.inl e) _ _, ← mul_rotate]
  --> ⊢ up_two r (↑s) (↑S) (↑t) (↑T) x y = ({ re := x, im := y } * (h.graph.state.oneSite (s, S).1 (t, T).1 * h.graph.twist (site r) (s, S).1 (t, T).1 (t, T).2 * (h.graph.state.oneSite (s, S).2 (t, T).2 * h.graph.twist (-site r) (s, S).2 (t, T).2 (s, S).1)) * ∏ i ∈ range up_bonds, h.graph.shared (site (i + 1)) (site (i + 1) - site r) (s, S) (t, T)).re
  simp only [up_two, h.up_chain_eq s S t T hr le_rfl, up_end, mk_times, oneSite_eq, twist_eq,
    h.place_site hr, h.up_minus_zero hr]

/-- The sites that aren't listed are independent of the origin. -/
theorem twoSites_eq_kronecker (h₀ : R ≠ 0) (hR : place R = 0) :
    h.graph.state.twoSites R = h.graph.state.oneSite ⊗ₖ h.graph.state.oneSite := by
  refine h.graph.twoSites_eq_kronecker h.damping_ne_zero h₀
    (funext₂ fun _ _ => ite_eq_right (by omega)) fun m => ?_
  --> m : Site  ⊢ h.graph.angle m = 0 ∨ h.graph.angle (m - R) = 0
  by_contra! both
  --> both : h.graph.angle m ≠ 0 ∧ h.graph.angle (m - R) ≠ 0  ⊢ False
  obtain ⟨⟨i, hi, rfl⟩, j, hj, e⟩ := both.imp h.exists_bond h.exists_bond
  --> i : ℕ;  hi : i < up_bonds
  --> both : h.graph.angle (site (i + 1)) ≠ 0 ∧ h.graph.angle (site (i + 1) - R) ≠ 0;  j : ℕ
  --> hj : j < up_bonds;  e : site (j + 1) = site (i + 1) - R
  have := h.bonds_lt
  --> this : up_bonds < up_sites
  obtain equal | listed := h.closed (i + 1) (by omega) (j + 1) (by omega)
  --> equal : i + 1 = j + 1
  · exact h₀ (sub_eq_self.1 (equal ▸ e.symm))
  --> listed : 0 < up_minus (i + 1) (j + 1)
  · rw [h.up_minus_eq (by omega) (by omega), e, sub_sub_cancel] at listed
    --> listed : 0 < place R
    omega

end GraphChecks

end Jellium.Crystal

end Jellium.Upper.Crystal.Bonds

section Jellium.Upper.Crystal.Levels

/-!
# The crystal of the certificate

Its lattice is body-centred, and its orbitals mix products of three splines. Those of two sites with
the same spin are orthogonal because their factors along one axis are.

This file reads Check.py. We build the `Solid`, and show that the numerics give its kinetic energy
(`SolidChecks.kineticEnergy_eq`) and the two energies of each pair of sites (`SolidChecks.direct_eq`
and `SolidChecks.pair_eq`).
-/

open MeasureTheory Finset Real Numerics
open scoped Shortcuts ComplexConjugate

namespace Jellium.Crystal

/-- What numerics.py asserts about the crystal. -/
structure SolidChecks : Prop extends GraphChecks where
  volume_pos : 0 < cell_volume
  norm_pos : ∀ p < up_products, 0 < up_norm p
  /-- Different products on one site are orthogonal. -/
  same_site : ∀ p < up_products, ∀ q < up_products, p = q ∨ ∏ k ∈ range 3, up_factor k p q 0 = 0
  /-- The splines are orthogonal at enough offsets to make any two sites of one spin orthogonal. -/
  other_site : ∀ p < up_products, ∀ q < up_products, ∀ k < 3,
    ∀ j < up_nodes / up_stride (up_kind k) + 1,
    j = 0 ∨ j % 2 = 1 ∧ (k < 2 ∨ up_ferromagnet = 0) ∨ up_factor k p q j = 0
  levels_le : up_levels ≤ up_products

variable {p q r : ℕ} {R : Site}

/-! ### The lattice -/

/-- The basis of the lattice. -/
noncomputable def bodyCentred (i : Fin 3) : Space :=
  .toLp 2 fun k => up_half_step (up_kind k) * halfSteps (Pi.single i 1) k

theorem position_bodyCentred (k : Fin 3) :
    position bodyCentred R k = up_half_step (up_kind k) * halfSteps R k := by
  fin_cases k <;> simp [position_apply, bodyCentred, halfSteps, Fin.sum_univ_three] <;> ring

theorem cellVolume_bodyCentred (h : 0 < cell_volume) : cellVolume bodyCentred = cell_volume := by
  have : ∏ k ∈ range 3, up_half_step (up_kind k) = cell_volume / 4 := by
    simp [up_half_step, ← exp_sum, sum_add_distrib, mul_div_cancel₀, exp_log, h]
  refine (congrArg abs ?_).trans (abs_of_pos h)
  --> ⊢ (Matrix.of fun i j => (bodyCentred i).ofLp j).det = cell_volume
  simp [Matrix.det_fin_three, bodyCentred, halfSteps, prod_range_succ] at this ⊢
  --> this : up_half_step (up_kind 0) * up_half_step (up_kind 1) * up_half_step (up_kind 2) = cell_volume / 4
  --> ⊢ up_half_step (up_kind 0) * 2 * (up_half_step (up_kind 1) * 2) * up_half_step (up_kind 2) = cell_volume
  linarith

/-- The spins. In the antiferromagnet, those of the centres are down. -/
noncomputable def siteSpin : Site →+ ZMod 2 :=
  if up_ferromagnet = 0 then (Int.castAddHom _).comp (Pi.evalAddMonoidHom _ 2) else 0

theorem siteSpin_eq_zero : siteSpin R = 0 ↔ ¬(up_ferromagnet = 0 ∧ R 2 % 2 = 1) := by
  by_cases h : up_ferromagnet = 0 <;> simp [siteSpin, h, ZMod.intCast_zmod_eq_zero_iff_dvd]

/-! ### The products of splines -/

/-- The product `p` of three splines, at the site `R`. -/
noncomputable def product (R : Site) (p : ℕ) : Space → ℂ :=
  separable fun k t => band (up_kind k) (up_band p k) (t - position bodyCentred R k)

theorem product_zero : product 0 p = separable fun k => band (up_kind k) (up_band p k) := by
  simp [product]

theorem product_sub (x : Space) : product 0 p (x - position bodyCentred R) = product R p x := by
  rw [product_zero]
  --> ⊢ separable (fun k => band (up_kind ↑k) (up_band p ↑k)) (x - (position bodyCentred) R) = product R p x
  rfl

theorem isOrbital_product (R : Site) (p : ℕ) : IsOrbital (product R p) := by
  rw [← funext product_sub, product_zero]
  --> ⊢ IsOrbital fun x => separable (fun k => band (up_kind ↑k) (up_band p ↑k)) (x - (position bodyCentred) R)
  exact (isOrbital_separable fun _ => isOrbital_band ..).comp_sub _

theorem isCharge_product (R : Site) (p : ℕ) : IsCharge (product R p) :=
  (isOrbital_product R p).isCharge

theorem up_motion_eq (p q : ℕ) : kineticElement (product 0 p) (product 0 q) = up_motion p q := by
  rw [product_zero, product_zero,
    kineticElement_separable (fun _ => isOrbital_band ..) fun _ => isOrbital_band ..]
  --> ⊢ ↑((∑ k, ∏ j, if j = k then ∫ (t : ℝ), deriv (band (up_kind ↑j) (up_band p ↑j)) t * deriv (band (up_kind ↑j) (up_band q ↑j)) t else ∫ (t : ℝ), band (up_kind ↑j) (up_band p ↑j) t * band (up_kind ↑j) (up_band q ↑j) t) / 2) = ↑(up_motion p q)
  simp [up_motion, up_stiffness_eq, up_factor, up_overlap_eq, sum_range, prod_range, Fin.val_inj]

theorem interaction_product (above : ℕ) (A B C D : Site) (a b c d : ℕ) :
    letI f (R p) (k : Fin 3) (t) := band (up_kind k) (up_band p k) (t - position bodyCentred R k)
    interaction (enclosure above) (transition (product A a) (product B b))
        (transition (product C c) (product D d)) =
      (∑ t ∈ range up_terms, up_weight above t * ∏ k, ∫ x,
        f A a k x * f B b k x * ∫ y, f C c k y * f D d k y * up_tower t 0 (x - y) : ℝ) := by
  have h (A B a b) := (isCharge_product A a).transition (isCharge_product B b)
  --> h : ∀ (A B : Site) (a b : ℕ), IsCharge (transition (product A a) (product B b))
  simp only [product, transition_separable] at h ⊢
  --> h : ∀ (A B : Site) (a b : ℕ), IsCharge (separable ((fun k t => band (up_kind ↑k) (up_band a ↑k) (t - ((position bodyCentred) A).ofLp k)) * fun k t => band (up_kind ↑k) (up_band b ↑k) (t - ((position bodyCentred) B).ofLp k)))
  --> ⊢ (long)
  exact interaction_separable _ _ isPotential_term (h ..) (h ..)

/-- The direct and the exchange integrals. -/
theorem GraphChecks.up_element_eq (h : GraphChecks) (hr : r < up_sites) (above p q P Q : ℕ) :
    interaction (enclosure above) (transition (product 0 p) (product 0 q))
        (transition (product (site r) P) (product (site r) Q)) =
      up_element above 0 r p q P Q ∧
    interaction (enclosure above) (transition (product 0 p) (product (site r) Q))
        (transition (product (site r) P) (product 0 q)) =
      up_element above 1 r p Q q P := by
  simp only [interaction_product, map_zero, Complex.ofReal_inj]
  simp [position_bodyCentred, h.halfSteps_site hr, up_element, up_line_eq, Fin.prod_univ_three]
  simp only [mul_comm (band _ (up_band P _) _)]

/-! ### The orbitals -/

/-- The row `s` of the identity matrix, after `i` reflections. -/
noncomputable def reflected (i s : ℕ) : EuclideanSpace ℂ (Fin up_products) :=
  .toLp 2 fun p => ofParts (up_reflected i s p)

/-- Reflections are unitary, so the rows stay exactly orthonormal, whatever the data are. -/
theorem orthonormal_reflected (i : ℕ) : Orthonormal ℂ fun s : Fin up_products => reflected i s := by
  induction i with
  | zero =>
    --> ⊢ Orthonormal ℂ fun s => reflected 0 ↑s
    refine (congrArg (Orthonormal ℂ) ?_).mpr EuclideanSpace.orthonormal_single
    --> ⊢ (fun s => reflected 0 ↑s) = fun i => EuclideanSpace.single i 1
    ext s p
    --> s p : Fin up_products  ⊢ (reflected 0 ↑s).ofLp p = (EuclideanSpace.single s 1).ofLp p
    by_cases h : p = s <;> simp [reflected, up_reflected.eq_1 0, Complex.ext_iff, Fin.val_inj, h]
  | succ i ih =>
    --> ih : Orthonormal ℂ fun s => reflected i ↑s  ⊢ Orthonormal ℂ fun s => reflected (i + 1) ↑s
    refine (congrArg (Orthonormal ℂ) ?_).mpr <| ih.comp_linearIsometryEquiv
      (ℂ ∙ WithLp.toLp 2 fun p : Fin up_products => ofParts (up_axis i p)).reflection
    --> ⊢ (fun s => reflected (i + 1) ↑s) = ⇑(ℂ ∙ WithLp.toLp 2 fun p => ofParts (up_axis i ↑p)).reflection ∘ fun s => reflected i ↑s
    ext s p
    --> s p : Fin up_products  ⊢ (reflected (i + 1) ↑s).ofLp p = ((… ∘ fun s => reflected i ↑s) s).ofLp p
    have sub (a b x y) : (⟨a - x, b - y⟩ : ℂ) = ⟨a, b⟩ - ⟨x, y⟩ := rfl
    rw [reflected]
    --> ⊢ (WithLp.toLp 2 fun p => ofParts (up_reflected (i + 1) ↑s ↑p)).ofLp p = …
    simp only [ofParts, up_reflected.eq_1 (i + 1), i.add_one_ne_zero, ite_false, sub, mk_mul,
      mk_sum, mk_times, up_projector, mk_div, mk_neg, Function.comp, ← RCLike.ofReal_pow,
      Submodule.reflection_singleton_apply, EuclideanSpace.norm_sq_eq, norm_mk_sq]
    simp [reflected, sum_range, PiLp.inner_apply, sum_div, sum_mul, mul_assoc, mul_div_assoc,
      div_mul_eq_mul_div]

/-- The orbital of the level `s`, at the site `R`. -/
noncomputable def level (R : Site) (s : Fin up_levels) : Space → ℂ :=
  mix (range up_products) (fun p => ofParts (up_mixing s p)) (product R)

theorem level_sub (s : Fin up_levels) (x : Space) :
    level 0 s (x - position bodyCentred R) = level R s x := by
  simp only [level, mix, product_sub]

namespace SolidChecks

variable (h : SolidChecks)
include h

/-- The splines of two sites are orthogonal if an even, nonzero number of half-steps separates them.
Along the third axis of the ferromagnet, an odd number will also do. -/
theorem integral_band_eq_zero (hp : p < up_products) (hq : q < up_products) (k : Fin 3) {j : ℤ}
    (hj : j ≠ 0 ∧ ¬(j % 2 = 1 ∧ (k.val < 2 ∨ up_ferromagnet = 0))) :
    ∫ x, band (up_kind k) (up_band p k) x *
      band (up_kind k) (up_band q k) (x - up_half_step (up_kind k) * j) = 0 := by
  wlog nonneg : 0 ≤ j generalizing j p q
  --> this : ∀ {p q : ℕ}, p < up_products → q < up_products → ∀ {j : ℤ}, j ≠ 0 ∧ ¬(j % 2 = 1 ∧ (↑k < 2 ∨ up_ferromagnet = 0)) → 0 ≤ j → ∫ (x : ℝ), band (up_kind ↑k) (up_band p ↑k) x * band (up_kind ↑k) (up_band q ↑k) (x - up_half_step (up_kind ↑k) * ↑j) = 0
  --> nonneg : ¬0 ≤ j
  · rw [← integral_add_right_eq_self _ (up_half_step (up_kind k) * j)]
    --> ⊢ ∫ (x : ℝ), band (up_kind ↑k) (up_band p ↑k) (x + up_half_step (up_kind ↑k) * ↑j) * band (up_kind ↑k) (up_band q ↑k) (x + up_half_step (up_kind ↑k) * ↑j - up_half_step (up_kind ↑k) * ↑j) ∂volume = 0
    simpa [mul_comm] using this hq hp (j := -j) (by omega) (by omega)
  --> nonneg : 0 ≤ j
  lift j to ℕ using nonneg
  --> j : ℕ;  hj : ↑j ≠ 0 ∧ ¬(↑j % 2 = 1 ∧ (↑k < 2 ∨ up_ferromagnet = 0))
  --> ⊢ ∫ (x : ℝ), band (up_kind ↑k) (up_band p ↑k) x * band (up_kind ↑k) (up_band q ↑k) (x - up_half_step (up_kind ↑k) * ↑↑j) = 0
  rw [← up_overlap_eq]
  --> ⊢ up_overlap (up_kind ↑k) (up_band p ↑k) (up_band q ↑k) j = 0
  exact (lt_or_ge ..).elim (fun near =>
      ((h.other_site p hp q hq k k.2 j near).resolve_left (by omega)).resolve_left (by omega))
    (up_overlap_eq_zero _ _ _)

/-- Different products of splines are orthogonal, on one site or on two with the same spin. -/
theorem overlap_product (hR : siteSpin R = 0) (hp : p < up_products) (hq : q < up_products) :
    overlap (product 0 p) (product R q) = (if R = 0 ∧ p = q then up_norm p else 0 : ℝ) := by
  rw [product_zero, product, overlap_separable, Complex.ofReal_inj]
  --> ⊢ ∏ k, ∫ (t : ℝ), band (up_kind ↑k) (up_band p ↑k) t * band (up_kind ↑k) (up_band q ↑k) (t - ((position bodyCentred) R).ofLp k) = if R = 0 ∧ p = q then up_norm p else 0
  obtain rfl | h₀ := eq_or_ne R 0
  --> hR : siteSpin 0 = 0
  --> ⊢ ∏ k, ∫ (t : ℝ), band (up_kind ↑k) (up_band p ↑k) t * band (up_kind ↑k) (up_band q ↑k) (t - ((position bodyCentred) 0).ofLp k) = if 0 = 0 ∧ p = q then up_norm p else 0
  · have := h.same_site p hp q hq
    --> this : p = q ∨ ∏ k ∈ range 3, up_factor k p q 0 = 0
    by_cases e : p = q <;> simp_all [up_norm, up_factor, up_overlap_eq, prod_range]
  --> h₀ : R ≠ 0
  simp only [h₀, false_and, ite_false, position_bodyCentred, prod_eq_zero_iff, mem_univ, true_and]
  --> ⊢ ∃ a, ∫ (t : ℝ), band (up_kind ↑a) (up_band p ↑a) t * band (up_kind ↑a) (up_band q ↑a) (t - up_half_step (up_kind ↑a) * ↑(halfSteps R a)) = 0
  refine .imp (fun k => h.integral_band_eq_zero hp hq k) ?_
  --> ⊢ ∃ a, halfSteps R a ≠ 0 ∧ ¬(halfSteps R a % 2 = 1 ∧ (↑a < 2 ∨ up_ferromagnet = 0))
  simp [siteSpin_eq_zero, funext_iff, Fin.exists_fin_succ, halfSteps] at hR h₀ ⊢
  --> hR : up_ferromagnet = 0 → 2 ∣ R 2;  h₀ : ¬R 0 = 0 ∨ ¬R 1 = 0 ∨ ¬R 2 = 0
  --> ⊢ ¬2 * R 0 + R 2 = 0 ∧ 2 ∣ R 2 ∨ ¬2 * R 1 + R 2 = 0 ∧ 2 ∣ R 2 ∨ ¬R 2 = 0 ∧ (R 2 % 2 = 1 → ¬up_ferromagnet = 0)
  omega

/-- The orbitals of all the sites of one spin are orthonormal, so that their electrons can be
treated as distinguishable. -/
theorem overlap_level (hR : siteSpin R = 0) (s t : Fin up_levels) :
    overlap (level 0 s) (level R t) = if R = 0 ∧ s = t then 1 else 0 := by
  have unit := orthonormal_iff_ite.1 (orthonormal_reflected up_levels) (s.castLE h.levels_le)
    (t.castLE h.levels_le)
  --> unit : inner ℂ (reflected up_levels ↑(Fin.castLE ⋯ s)) (reflected up_levels ↑(Fin.castLE ⋯ t)) = if Fin.castLE ⋯ s = Fin.castLE ⋯ t then 1 else 0
  simp only [Fin.castLE_inj] at unit
  --> unit : … = if s = t then 1 else 0
  simp only [level, overlap_mix _ _ _ (isCharge_product _) (isCharge_product _), sum_range,
    h.overlap_product hR, Fin.is_lt, ite_and, ← unit, Fin.val_inj]
  --> ⊢ ∑ x, ∑ x_1, (starRingEnd ℂ) (ofParts (up_mixing ↑s ↑x)) * ofParts (up_mixing ↑t ↑x_1) * ↑(if R = 0 then if x = x_1 then up_norm ↑x else 0 else 0) = if R = 0 then inner ℂ (reflected up_levels ↑(Fin.castLE ⋯ s)) (reflected up_levels ↑(Fin.castLE ⋯ t)) else 0
  split_ifs
  --> h✝ : R = 0  ⊢ ∑ x, ∑ x_1, … * ↑(if x = x_1 then up_norm ↑x else 0) = …
  · refine sum_congr rfl fun p _ => ?_
    --> p : Fin up_products;  x✝ : p ∈ univ
    --> ⊢ ∑ x, (starRingEnd ℂ) (ofParts (up_mixing ↑s ↑p)) * ofParts (up_mixing ↑t ↑x) * ↑(if p = x then up_norm ↑p else 0) = inner ℂ (….ofLp p) (….ofLp p)
    have := h.norm_pos p p.2
    --> this : 0 < up_norm ↑p
    simp [apply_ite Complex.ofReal, ofParts, up_mixing, mk_div, div_mul_div_comm, reflected,
      ← Complex.ofReal_mul, this.le, this.ne', mul_comm (conj _)]
  --> h✝ : ¬R = 0
  --> ⊢ ∑ x, ∑ x_1, (starRingEnd ℂ) (ofParts (up_mixing ↑s ↑x)) * ofParts (up_mixing ↑t ↑x_1) * ↑0 = 0
  · simp

/-- The crystal of the certificate. -/
noncomputable def solid : Solid (Fin up_levels) where
  basis := bodyCentred
  spin := siteSpin
  orbital := level 0
  state := h.graph.state
  volume_pos := cellVolume_bodyCentred h.volume_pos ▸ h.volume_pos
  isOrbital _ := by unfold level mix; /-> ⊢ IsOrbital fun x => ∑ p ∈ range up_products, (fun p => ofParts (up_mixing (↑x✝) p)) p * product 0 p x -/ exact .sum (isOrbital_product 0) _ _
  orthonormal hR := by simpa only [level_sub] using h.overlap_level hR

/-! ### The energies -/

/-- The mean of an operator whose matrix elements between the products are real. -/
theorem mean_oneSite (O : ℕ → ℕ → ℝ) :
    (mean h.graph.state.oneSite fun s t => ∑ p ∈ range up_products, ∑ q ∈ range up_products,
        conj (ofParts (up_mixing s p)) * ofParts (up_mixing t q) * O p q).re =
      ∑ p ∈ range up_products, ∑ q ∈ range up_products, up_density p q * O p q := by
  simp only [mean_sum, Complex.re_sum]
  --> ⊢ ∑ x ∈ range up_products, ∑ i ∈ range up_products, (mean ⋯.graph.state.oneSite fun a b => (starRingEnd ℂ) (ofParts (up_mixing (↑a) x)) * ofParts (up_mixing (↑b) i) * ↑(O x i)).re = …
  congr! 2 with p _ q
  --> p : ℕ;  a✝¹ : p ∈ range up_products;  q : ℕ;  a✝ : q ∈ range up_products
  --> ⊢ (mean ⋯.graph.state.oneSite fun a b => (starRingEnd ℂ) (ofParts (up_mixing (↑a) p)) * ofParts (up_mixing (↑b) q) * ↑(O p q)).re = up_density p q * O p q
  simp only [mean, Complex.re_sum, up_density, sum_mul, sum_range, h.oneSite_eq]
  --> ⊢ ∑ x, ∑ i, (ofParts (up_one up_bonds ↑x ↑i) * ((starRingEnd ℂ) (ofParts (up_mixing (↑x) p)) * ofParts (up_mixing (↑i) q) * ↑(O p q))).re = ∑ x, ∑ i, up_bra (↑x) p (up_ket (↑i) q (up_one up_bonds (↑x) (↑i) 0) (up_one up_bonds (↑x) (↑i) 1) 0) (up_ket (↑i) q (up_one up_bonds (↑x) (↑i) 0) (up_one up_bonds (↑x) (↑i) 1) 1) 0 * O p q
  congr! 2 with s _ t
  --> s : Fin up_levels;  a✝¹ : s ∈ univ;  t : Fin up_levels;  a✝ : t ∈ univ
  --> ⊢ (ofParts (up_one up_bonds ↑s ↑t) * ((starRingEnd ℂ) (ofParts (up_mixing (↑s) p)) * ofParts (up_mixing (↑t) q) * ↑(O p q))).re = up_bra (↑s) p (up_ket (↑t) q (up_one up_bonds (↑s) (↑t) 0) (up_one up_bonds (↑s) (↑t) 1) 0) (up_ket (↑t) q (up_one up_bonds (↑s) (↑t) 0) (up_one up_bonds (↑s) (↑t) 1) 1) 0 * O p q
  rw [← mul_assoc, Complex.re_mul_ofReal, mul_rotate']
  --> ⊢ (… * (ofParts (up_mixing (↑t) q) * ofParts (up_one up_bonds ↑s ↑t))).re * O p q = …
  rfl

theorem kineticEnergy_eq : h.solid.kineticEnergy = up_kinetic := by
  simp only [Solid.kineticEnergy, solid, level, kineticElement_mix _ _ _ (isOrbital_product 0),
    up_motion_eq, h.mean_oneSite, up_kinetic]

theorem charge_eq (x : Space) :
    h.solid.charge x = ∑ i ∈ range up_products ×ˢ range up_products,
      up_density i.1 i.2 * transition (product 0 i.1) (product 0 i.2) x := by
  simp only [Solid.charge, meanCharge, solid, level, transition_mix, product, transition_separable,
    separable, ← Complex.ofReal_prod, h.mean_oneSite, sum_product]
  norm_cast

/-- For the potential below Coulomb's, the numerics give the repulsion of two mean charges
exactly. -/
theorem direct_eq (hr : r < up_sites) : h.solid.direct (enclosure 0) (site r) = up_direct r := by
  have charge (R) (i : ℕ × ℕ) := (isCharge_product R i.1).transition (isCharge_product R i.2)
  --> charge : ∀ (R : Site) (i : ℕ × ℕ), IsCharge (transition (product R i.1) (product R i.2))
  have move (p q x) : transition (product 0 p) (product 0 q) (x - position h.solid.basis (site r)) =
      transition (product (site r) p) (product (site r) q) x := by
    simp only [transition, solid, product_sub]
  simp only [Solid.direct, charge_eq, move,
    (isPotential_enclosure 0).interaction_sum (charge _) (charge _), h.up_element_eq hr]
  --> ⊢ (∑ x ∈ range up_products ×ˢ range up_products, ∑ x_1 ∈ range up_products ×ˢ range up_products, ↑(up_density x.1 x.2) * ↑(up_density x_1.1 x_1.2) * ↑(up_element 0 0 r x.1 x.2 x_1.1 x_1.2)).re = up_direct r
  simp [sum_product, up_direct]

/-- For the potential above Coulomb's, the numerics give the repulsion of two electrons exactly,
with their exchange and their entanglement. -/
theorem pair_eq (hr : r < up_sites) :
    h.solid.pair (enclosure 1) (site r) = if r = 0 then 0 else up_pair r := by
  refine if_ctx_congr (h.site_eq_zero hr) (fun _ => rfl) fun h₀ => ?_
  --> h₀ : ¬r = 0
  --> ⊢ repulsion (enclosure 1) (if h.solid.spin (site r) = 0 then 1 else 0) (h.solid.state.twoSites (site r)) h.solid.orbital (h.solid.orbitalAt (site r)) = up_pair r
  have parity : site r 2 % 2 = 1 ↔ (up_site r 2 + up_reach) % 2 = 1 := by simp [site]; /-> ⊢ (↑up_reach - ↑(up_site r 2)) % 2 = 1 ↔ (up_site r 2 + up_reach) % 2 = 1 -/ omega
  rw [show h.solid.orbitalAt _ = level _ from funext₂ level_sub]
  --> ⊢ repulsion (enclosure 1) … (h.solid.state.twoSites (site r)) h.solid.orbital (level (site r)) = up_pair r
  have ket (s p x y) : ofParts (up_ket s p x y) = ofParts (up_mixing s p) * ⟨x, y⟩ := rfl
  have bra (s p x y) : ofParts (up_bra s p x y) = conj (ofParts (up_mixing s p)) * ⟨x, y⟩ := rfl
  simp only [repulsion, mean, Fintype.sum_prod_type, Complex.re_sum, up_pair,
    sum_range (n := up_levels), ↓h.up_two_eq _ _ _ _ hr h₀, ↓mk_sum, ↓bra, ↓ket, solid, level,
    (isPotential_enclosure 1).pairElement_mix _ _ _ _ _ _ (isCharge_product _) (isCharge_product _)]
  congr! 14
  --> x✝⁷ : Fin up_levels;  a✝⁷ : x✝⁷ ∈ univ;  x✝⁶ : Fin up_levels;  a✝⁶ : x✝⁶ ∈ univ;  x✝⁵ : Fin up_levels
  --> a✝⁵ : x✝⁵ ∈ univ;  x✝⁴ : Fin up_levels;  a✝⁴ : x✝⁴ ∈ univ;  a✝³ : x✝³ ∈ range up_products
  --> a✝² : x✝² ∈ range up_products;  a✝¹ : x✝¹ ∈ range up_products;  a✝ : x✝ ∈ range up_products
  --> ⊢ pairElement (enclosure 1) (if siteSpin (site r) = 0 then 1 else 0) (product 0 x✝³) (product (site r) x✝²) (product 0 x✝¹) (product (site r) x✝) = { re := up_element 1 0 r x✝³ x✝¹ x✝² x✝ - if up_ferromagnet = 0 ∧ (up_site r 2 + up_reach) % 2 = 1 then 0 else up_element 1 1 r x✝³ x✝ x✝¹ x✝², im := 0 }
  simp only [pairElement, h.up_element_eq hr, siteSpin_eq_zero, parity]
  --> ⊢ ↑(up_element 1 0 r x✝³ x✝¹ x✝² x✝) - ↑(if ¬(up_ferromagnet = 0 ∧ (up_site r 2 + up_reach) % 2 = 1) then 1 else 0) * ↑(up_element 1 1 r x✝³ x✝ x✝¹ x✝²) = …
  split_ifs <;> simp [Complex.ext_iff]

end SolidChecks

end Jellium.Crystal

end Jellium.Upper.Crystal.Levels

section Jellium.Upper.Crystal.Peaks

/-!
# The sum over the reciprocal lattice

The numerics add up its terms in a box. Outside the box, Cauchy's inequality separates the axes, and
along each of them the harmonics of a product of splines decay.

The result is `SolidChecks.sum_reciprocal_le`.
-/

open MeasureTheory Finset Filter Real Numerics Jellium.Math
open scoped Shortcuts

namespace Jellium.Crystal

variable {n N : ℕ}

/-- A sum over the integers, whose terms decay like `1 / j ^ 2` beyond `n`. -/
theorem sum_Icc_le_of_decay {f : ℤ → ℝ} {C : ℝ} (hn : 0 < n) (hN : n ≤ N) (hC : 0 ≤ C)
    (h : ∀ j : ℤ, n ≤ j.natAbs → f j ≤ C / j ^ 2) :
    ∑ j ∈ Icc (-N : ℤ) N, f j ≤ ∑ j ∈ Icc (-n : ℤ) n, f j + 2 * C / n := by
  refine le_of_add_le_of_nonneg_left (b := 2 * C / N) ?_ (by positivity)
  --> ⊢ ∑ j ∈ Icc (-↑N) ↑N, f j + 2 * C / ↑N ≤ ∑ j ∈ Icc (-↑n) ↑n, f j + 2 * C / ↑n
  induction N, hN using Nat.le_induction with
  --> ⊢ ∑ j ∈ Icc (-↑n) ↑n, f j + 2 * C / ↑n ≤ ∑ j ∈ Icc (-↑n) ↑n, f j + 2 * C / ↑n
  | base => rfl
  | succ N hN ih =>
    --> ih : ∑ j ∈ Icc (-↑N) ↑N, f j + 2 * C / ↑N ≤ ∑ j ∈ Icc (-↑n) ↑n, f j + 2 * C / ↑n
    --> ⊢ ∑ j ∈ Icc (-↑(N + 1)) ↑(N + 1), f j + 2 * C / ↑(N + 1) ≤ ∑ j ∈ Icc (-↑n) ↑n, f j + 2 * C / ↑n
    have := hn.trans_le hN
    --> this : 0 < N
    have : C / (N + 1) ^ 2 + C / (N + 1) ≤ C / N := by field_simp; /-> ⊢ C * ↑N * (1 + (↑N + 1)) ≤ C * (↑N + 1) ^ 2 -/ linarith
    grw [Nat.cast_succ, sum_Icc_succ_eq_add_endpoints, h (N + 1) (by omega),
      h (-(N + 1)) (by omega)]
    --> ⊢ C / ↑(↑N + 1) ^ 2 + C / ↑(-(↑N + 1)) ^ 2 + ∑ m ∈ Icc (-↑N) ↑N, f m + 2 * C / ↑(N + 1) ≤ …
    push_cast [neg_sq]
    --> ⊢ C / (↑N + 1) ^ 2 + C / (↑N + 1) ^ 2 + ∑ m ∈ Icc (-↑N) ↑N, f m + 2 * C / (↑N + 1) ≤ ∑ m ∈ Icc (-↑n) ↑n, f m + 2 * C / ↑n
    linear_combination ih + 2 * this

/-- The triples of integers from `-n` to `n`. -/
noncomputable def indexBox (n : ℕ) : Finset Site := Fintype.piFinset fun _ => Icc (-n : ℤ) n

theorem mem_indexBox {j : Site} : j ∈ indexBox n ↔ ∀ k, (j k).natAbs ≤ n :=
  Fintype.mem_piFinset.trans (by grind)

theorem indexBox_mono (h : n ≤ N) : indexBox n ⊆ indexBox N := by grind [mem_indexBox]

theorem sum_Icc_eq_range (f : ℤ → ℝ) :
    ∑ j ∈ Icc (-n : ℤ) n, f j = ∑ j ∈ range (2 * n + 1), f (j - n) := by
  rw [Int.Icc_eq_finset_map, sum_map]
  --> ⊢ ∑ x ∈ range (↑n + 1 - -↑n).toNat, f ((Nat.castEmbedding.trans (addLeftEmbedding (-↑n))) x) = …
  exact sum_congr (congrArg _ (by omega)) (by simp [neg_add_eq_sub])

theorem sum_indexBox (f : Site → ℝ) :
    ∑ j ∈ indexBox n, f j =
      ∑ x ∈ Icc (-n : ℤ) n, ∑ y ∈ Icc (-n : ℤ) n, ∑ z ∈ Icc (-n : ℤ) n, f ![x, y, z] := by
  simp only [← sum_product']
  --> ⊢ ∑ j ∈ indexBox n, f j = ∑ x ∈ Icc (-↑n) ↑n ×ˢ Icc (-↑n) ↑n ×ˢ Icc (-↑n) ↑n, f ![x.1, x.2.1, x.2.2]
  symm
  --> ⊢ ∑ x ∈ Icc (-↑n) ↑n ×ˢ Icc (-↑n) ↑n ×ˢ Icc (-↑n) ↑n, f ![x.1, x.2.1, x.2.2] = ∑ j ∈ indexBox n, f j
  apply sum_nbij' (fun p => ![p.1, p.2.1, p.2.2]) (fun j => (j 0, j 1, j 2)) <;>
    simp +contextual [indexBox, Fin.forall_fin_succ, funext_iff]

/-- The squares of a sum of products, between two boxes. -/
theorem sum_sdiff_indexBox_le {ι : Type*} (S : Finset ι) (c : ι → ℝ) (F : ι → Fin 3 → ℤ → ℂ)
    (h : n ≤ N) :
    ∑ j ∈ indexBox N \ indexBox n, ‖∑ i ∈ S, c i * ∏ k, F i k (j k)‖ ^ 2 ≤
      (∑ i ∈ S, |c i|) * ∑ i ∈ S, |c i| *
        (∏ k, ∑ j ∈ Icc (-N : ℤ) N, ‖F i k j‖ ^ 2 - ∏ k, ∑ j ∈ Icc (-n : ℤ) n, ‖F i k j‖ ^ 2) := by
  simp only [prod_univ_sum, ← indexBox.eq_1, ← sum_sdiff_eq_sub (indexBox_mono h), mul_sum (_ \ _),
    sum_comm (s := S)]
  --> ⊢ … ≤ ∑ i ∈ indexBox N \ indexBox n, (∑ i ∈ S, |c i|) * ∑ x ∈ S, |c x| * ∏ i_1, ‖F x i_1 (i i_1)‖ ^ 2
  gcongr with j
  --> j : Site;  a✝ : j ∈ indexBox N \ indexBox n
  --> ⊢ ‖∑ i ∈ S, ↑(c i) * ∏ k, F i k (j k)‖ ^ 2 ≤ (∑ i ∈ S, |c i|) * ∑ x ∈ S, |c x| * ∏ i, ‖F x i (j i)‖ ^ 2
  grw [norm_sum_le]
  --> ⊢ (∑ i ∈ S, ‖↑(c i) * ∏ k, F i k (j k)‖) ^ 2 ≤ (∑ i ∈ S, |c i|) * ∑ x ∈ S, |c x| * ∏ i, ‖F x i (j i)‖ ^ 2
  exact sum_sq_le_sum_mul_sum_of_sq_le_mul _ (by simp) (fun _ _ => by positivity) fun i _ => by
    --> i : ι;  x✝ : i ∈ S
    --> ⊢ ‖↑(c i) * ∏ k, F i k (j k)‖ ^ 2 ≤ |c i| * (|c i| * ∏ i_1, ‖F i i_1 (j i_1)‖ ^ 2)
    simp [prod_pow, mul_pow, ← mul_assoc, ← sq]

section Line

variable (k a b : ℕ) {j : ℤ}

/-! ### One axis -/

/-- The harmonic `j` of a product of two splines, for the period of two half-steps. -/
noncomputable def lineHarmonic (j : ℤ) : ℂ :=
  ∫ t, Complex.exp ((-(π / up_half_step k * j * t) : ℝ) * .I) * (band k a t * band k b t : ℝ)

/-- After integrating by parts, a harmonic is a finite sum over the kinks of the product. -/
theorem lineHarmonic_of_ne_zero (hj : j ≠ 0) :
    letI q := π / up_half_step k * j
    lineHarmonic k a b j = ofParts fun c => ∑ i ∈ range up_nodes, ∑ m ∈ range 2,
      up_jump k up_reach a b m i *
        (cos (q * (up_step k * i) + c * (π / 2) - ↑(m + 2) * (π / 2)) / q ^ (m + 2)) := by
  have := up_half_step_pos k
  --> this : 0 < up_half_step k
  have part (c : ℕ) := (fits_nodeValue k a).integral_tower (nodeValue k b) (up_step_pos k)
    (isTower_cos.comp_affine (a := π / up_half_step k * j) (by positivity) (c * (π / 2)))
  have part (c) :=
    HasComplexIntegral.mk (part c).1.ofReal (integral_complex_ofReal.trans (congrArg _ (part c).2))
  have jumps (m) (i : ℕ) := up_jump_eq k a b up_reach m i
  --> jumps : ∀ (m i : ℕ), up_jump k up_reach a b m (↑i).toNat = jump (up_step k) (nodeValue k a) (fun i => nodeValue k b (i - (↑up_reach - ↑up_reach) * ↑(up_stride k))) m ↑i
  refine (((part 0).add ((part 1).const_mul .I)).congr fun t => ?_).eq.trans ?_
  --> t : ℝ  ⊢ (long)
  · rw [Complex.exp_ofReal_mul_I]
    simp [cos_add_pi_div_two, band]
    ring
  · simp only [Int.toNat_natCast, sub_self, zero_mul, sub_zero] at jumps
    --> jumps : ∀ (m i : ℕ), up_jump k up_reach a b m i = jump (up_step k) (nodeValue k a) (fun i => nodeValue k b i) m ↑i
    --> ⊢ (long)
    simp only [jumps, ofParts, Complex.mk_eq_add_mul_I, mul_comm Complex.I, zero_add, Int.cast_zero]

theorem up_harmonic_eq (j : ℕ) :
    lineHarmonic k a b (j - up_waves) = ofParts (up_harmonic k a b j) := by
  obtain rfl | h := eq_or_ne j up_waves
  --> ⊢ lineHarmonic k a b (↑up_waves - ↑up_waves) = ofParts (up_harmonic k a b up_waves)
  · simp [lineHarmonic, up_harmonic, up_overlap_eq, Complex.ext_iff, -Complex.ofReal_mul,
      integral_complex_ofReal]
  --> h : j ≠ up_waves
  · rw [lineHarmonic_of_ne_zero _ _ _ (by omega)]
    --> ⊢ (ofParts fun c => ∑ i ∈ range up_nodes, ∑ m ∈ range 2, up_jump k up_reach a b m i * (cos (π / up_half_step k * ↑(↑j - ↑up_waves) * (up_step k * ↑i) + ↑c * (π / 2) - ↑(m + 2) * (π / 2)) / (π / up_half_step k * ↑(↑j - ↑up_waves)) ^ (m + 2))) = ofParts (up_harmonic k a b j)
    simp [up_harmonic, h, up_momentum]

variable (hn : 0 < up_waves)
include hn

theorem up_last_pos : 0 < up_last k := by
  have := up_half_step_pos k
  --> this : 0 < up_half_step k
  unfold up_last
  --> ⊢ 0 < π / up_half_step k * ↑up_waves
  positivity

/-- Beyond the box the harmonics fall at least like `1 / j`, so their squares are summable. -/
theorem norm_lineHarmonic_sq_le (hj : up_waves ≤ j.natAbs) :
    ‖lineHarmonic k a b j‖ ^ 2 ≤ 2 * (up_roughness k a b * up_waves) ^ 2 / j ^ 2 := by
  have := up_last_pos k hn
  --> this : 0 < up_last k
  have := up_half_step_pos k
  --> this : 0 < up_half_step k
  have far : 1 ≤ |(j : ℝ)| / up_waves := (one_le_div (by positivity)).2 (by norm_cast; /-> ⊢ ↑up_waves ≤ |j| -/ grind)
  have q : |π / up_half_step k * j| = up_last k * (|(j : ℝ)| / up_waves) := by
    rw [abs_mul, abs_of_pos (by positivity), up_last]
    --> ⊢ π / up_half_step k * |↑j| = π / up_half_step k * ↑up_waves * (|↑j| / ↑up_waves)
    field
  rw [lineHarmonic_of_ne_zero _ _ _ (by omega), norm_mk_sq, mul_div_assoc, ← sq_abs (j : ℝ),
    ← div_pow, two_mul, ← div_div_eq_mul_div]
  refine add_le_add ?_ ?_ <;>
    · rw [← sq_abs, up_roughness]
      simp only [sum_div]
      gcongr
      refine (abs_sum_le_sum_abs ..).trans
        (sum_le_sum fun i _ => (abs_sum_le_sum_abs ..).trans (sum_le_sum fun m _ => ?_))
      grw [abs_mul, abs_div, abs_cos_le_one, abs_pow, q, mul_pow, ← le_self_pow₀ far (by omega),
        mul_one_div, div_div]

omit hn in
theorem up_inside_eq :
    ∑ j ∈ Icc (-up_waves : ℤ) up_waves, ‖lineHarmonic k a b j‖ ^ 2 = up_inside k a b := by
  simp only [sum_Icc_eq_range, up_harmonic_eq, norm_mk_sq, up_inside, up_box]

/-- A bound on the sum of all the squared harmonics along one axis. -/
theorem sum_lineHarmonic_sq_le (hN : up_waves ≤ N) :
    ∑ j ∈ Icc (-N : ℤ) N, ‖lineHarmonic k a b j‖ ^ 2 ≤
      up_inside k a b + 4 * up_waves * up_roughness k a b ^ 2 :=
  (sum_Icc_le_of_decay hn hN (by positivity) fun _ => norm_lineHarmonic_sq_le k a b hn).trans_eq
    (by rw [up_inside_eq]; /-> ⊢ up_inside k a b + 2 * (2 * (up_roughness k a b * ↑up_waves) ^ 2) / ↑up_waves = up_inside k a b + 4 * ↑up_waves * up_roughness k a b ^ 2 -/ field)

end Line

/-! ### Three axes -/

/-- The wave vector with the harmonics `j`. -/
noncomputable def waveVector (j : Site) : Space :=
  .toLp 2 fun k => π / up_half_step (up_kind k) * j k

/-- The reciprocal of a body-centred lattice is face-centred. -/
theorem IsReciprocal.exists_waveVector {G : Space} (h : IsReciprocal bodyCentred G) :
    ∃ j, (j 0 + j 1 + j 2) % 2 = 0 ∧ waveVector j = G := by
  choose m hm using h
  --> m : Fin 3 → ℤ;  hm : ∀ (k : Fin 3), ↑(m k) * (2 * π) = inner ℝ G (bodyCentred k)
  refine ⟨![m 0, m 1, 2 * m 2 - m 0 - m 1], by simp, PiLp.ext ?_⟩
  --> ⊢ ∀ (i : Fin 3), (waveVector ![m 0, m 1, 2 * m 2 - m 0 - m 1]).ofLp i = G.ofLp i
  simp [Fin.forall_fin_succ, waveVector, bodyCentred, halfSteps, PiLp.inner_apply,
    Fin.sum_univ_three, div_mul_eq_mul_div, div_eq_iff (up_half_step_pos _).ne'] at hm ⊢
  --> hm : ↑(m 0) * (2 * π) = up_half_step (up_kind 0) * 2 * G.ofLp 0 ∧ ↑(m 1) * (2 * π) = up_half_step (up_kind 1) * 2 * G.ofLp 1 ∧ ↑(m 2) * (2 * π) = up_half_step (up_kind 0) * G.ofLp 0 + up_half_step (up_kind 1) * G.ofLp 1 + up_half_step (up_kind 2) * G.ofLp 2
  --> ⊢ π * ↑(m 0) = G.ofLp 0 * up_half_step (up_kind 0) ∧ π * ↑(m 1) = G.ofLp 1 * up_half_step (up_kind 1) ∧ π * (2 * ↑(m 2) - ↑(m 0) - ↑(m 1)) = G.ofLp 2 * up_half_step (up_kind 2)
  grind

/-- Outside the box, some component of the wave vector is large, so `4 π / q ^ 2` is small. -/
theorem coulombHat_waveVector_le (hn : 0 < up_waves) {j : Site} (hj : j ∉ indexBox up_waves) :
    coulombHat (waveVector j) ≤ ∑ k ∈ range 3, 4 * π / up_last (up_kind k) ^ 2 := by
  obtain ⟨k, hk⟩ := not_forall.1 (mem_indexBox.not.1 hj)
  --> k : Fin 3;  hk : ¬(j k).natAbs ≤ up_waves
  have := up_last_pos (up_kind k) hn
  --> this : 0 < up_last (up_kind ↑k)
  have := up_half_step_pos (up_kind k)
  --> this : 0 < up_half_step (up_kind ↑k)
  refine .trans ?_ (single_le_sum (fun _ _ => by positivity) (mem_range.2 k.2))
  --> ⊢ coulombHat (waveVector j) ≤ 4 * π / up_last (up_kind ↑k) ^ 2
  unfold coulombHat
  --> ⊢ 4 * π / ‖waveVector j‖ ^ 2 ≤ 4 * π / up_last (up_kind ↑k) ^ 2
  gcongr
  --> ⊢ up_last (up_kind ↑k) ≤ ‖waveVector j‖
  grw [← PiLp.norm_apply_le _ k, waveVector, norm_mul, ← le_norm_self (π / _), up_last, norm_eq_abs]
  --> ⊢ π / up_half_step (up_kind ↑k) * ↑up_waves ≤ π / up_half_step (up_kind ↑k) * |↑(j k)|
  gcongr
  --> ⊢ ↑up_waves ≤ |↑(j k)|
  norm_cast
  --> ⊢ ↑up_waves ≤ |j k|
  grind

namespace SolidChecks

variable (h : SolidChecks)

/-- The form factor of a site is its density matrix, summed against one harmonic for each axis. -/
theorem hat_charge (j : Site) :
    hat (h.solid.charge ·) (waveVector j) =
      ∑ i ∈ range up_products ×ˢ range up_products, up_density i.1 i.2 *
        ∏ k : Fin 3, lineHarmonic (up_kind k) (up_band i.1 k) (up_band i.2 k) (j k) := by
  have wave (p q) : Integrable fun x =>
      fourierWave (waveVector j) x * transition (product 0 p) (product 0 q) x :=
    integrable_fourierWave_mul ((isCharge_product 0 p).transition (isCharge_product 0 q)).integrable
  refine (HasComplexIntegral.congr (.sum fun i _ => .const_mul ⟨wave i.1 i.2, ?_⟩ _) fun x => ?_).eq
  --> i : ℕ × ℕ;  x✝ : i ∈ range up_products ×ˢ range up_products
  --> ⊢ ∫ (x : Space), fourierWave (waveVector j) x * transition (product 0 i.1) (product 0 i.2) x = …
  · rw [product_zero, product_zero, transition_separable]
    --> ⊢ ∫ (x : Space), fourierWave (waveVector j) x * separable ((fun k => band (up_kind ↑k) (up_band i.1 ↑k)) * fun k => band (up_kind ↑k) (up_band i.2 ↑k)) x = …
    exact hat_separable _
  --> x : Space
  --> ⊢ fourierWave (waveVector j) x * (fun x => ↑(h.solid.charge x)) x = ∑ i ∈ …, ↑(up_density i.1 i.2) * (fourierWave (waveVector j) x * transition (product 0 i.1) (product 0 i.2) x)
  · simp only [charge_eq, mul_sum, mul_left_comm]

theorem up_peak_eq (x y z : ℕ) :
    letI G := waveVector ![x - up_waves, y - up_waves, z - up_waves]
    coulombHat G * ‖hat (h.solid.charge ·) G‖ ^ 2 = up_peak x y z := by
  refine .trans (congrArg₂ (4 * π / · * ·) ?_ ?_) (ite_eq_right_iff.2 fun e => by simp [e]).symm
  --> ⊢ ‖waveVector …‖ ^ 2 = up_momentum (up_kind 0) x ^ 2 + up_momentum (up_kind 1) y ^ 2 + up_momentum (up_kind 2) z ^ 2
  · simp [EuclideanSpace.real_norm_sq_eq, waveVector, Fin.sum_univ_three, up_momentum]
  --> ⊢ … = (fun c => ∑ p ∈ range up_products, ∑ q ∈ range up_products, up_density p q * up_form p q x y z c) 0 ^ 2 + (fun c => ∑ p ∈ range up_products, ∑ q ∈ range up_products, up_density p q * up_form p q x y z c) 1 ^ 2
  · simp [← norm_mk_sq, hat_charge, sum_product, Fin.prod_univ_three, up_harmonic_eq, mk_sum,
      mk_mul, up_form, mk_times]

/-- The numerics bound the electrostatic energy of the mean charge. -/
theorem sum_reciprocal_le (hn : 0 < up_waves) (S : Finset Space)
    (hS : ∀ G ∈ S, IsReciprocal bodyCentred G) :
    ∑ G ∈ S, coulombHat G * ‖hat (h.solid.charge ·) G‖ ^ 2 ≤ up_peaks + up_tail := by
  -- Any finite part of the sum lies in some larger box.
  have cover (G) (hG : G ∈ S) :
      ∀ᶠ N in atTop, G ∈ image waveVector {j ∈ indexBox N | (j 0 + j 1 + j 2) % 2 = 0} := by
    obtain ⟨j, even, rfl⟩ := (hS G hG).exists_waveVector
    --> j : Site;  even : (j 0 + j 1 + j 2) % 2 = 0;  hG : waveVector j ∈ S
    --> ⊢ ∀ᶠ (N : ℕ) in atTop, waveVector j ∈ image waveVector ({j ∈ indexBox N | (j 0 + j 1 + j 2) % 2 = 0})
    exact (eventually_all.2 fun _ => eventually_ge_atTop _).mono fun N hN =>
      mem_image_of_mem _ (mem_filter.2 ⟨mem_indexBox.2 hN, even⟩)
  obtain ⟨N, cover, hN⟩ := ((S.eventually_all.2 cover).and (eventually_ge_atTop up_waves)).exists
  --> N : ℕ;  cover : ∀ i ∈ S, i ∈ image waveVector ({j ∈ indexBox N | (j 0 + j 1 + j 2) % 2 = 0})
  --> hN : up_waves ≤ N
  have nonneg (G) := mul_nonneg (coulombHat_nonneg G) (sq_nonneg ‖hat (h.solid.charge ·) G‖)
  --> nonneg : ∀ (G : Space), 0 ≤ coulombHat G * ‖hat (fun x => ↑(h.solid.charge x)) G‖ ^ 2
  grw [sum_le_sum_of_subset_of_nonneg cover fun _ _ _ => nonneg _,
    sum_image_le_of_nonneg fun _ _ => nonneg _, sum_filter, ← sum_sdiff (indexBox_mono hN),
    add_comm]
  --> ⊢ ((∑ x ∈ indexBox up_waves, if (x 0 + x 1 + x 2) % 2 = 0 then coulombHat (waveVector x) * ‖hat (fun x => ↑(h.solid.charge x)) (waveVector x)‖ ^ 2 else 0) + ∑ x ∈ indexBox N \ indexBox up_waves, if (x 0 + x 1 + x 2) % 2 = 0 then coulombHat (waveVector x) * ‖hat (fun x => ↑(h.solid.charge x)) (waveVector x)‖ ^ 2 else 0) ≤ up_peaks + up_tail
  refine add_le_add (le_of_eq ?_) ?_
  --> ⊢ … = up_peaks
  · simp only [sum_indexBox, sum_Icc_eq_range, up_peak_eq, up_peaks, up_box]
    congr! 4
    --> a✝² : x✝² ∈ range (2 * up_waves + 1);  a✝¹ : x✝¹ ∈ range (2 * up_waves + 1)
    --> a✝ : x✝ ∈ range (2 * up_waves + 1)
    --> ⊢ (![↑x✝² - ↑up_waves, ↑x✝¹ - ↑up_waves, ↑x✝ - ↑up_waves] 0 + ![↑x✝² - ↑up_waves, ↑x✝¹ - ↑up_waves, ↑x✝ - ↑up_waves] 1 + ![↑x✝² - ↑up_waves, ↑x✝¹ - ↑up_waves, ↑x✝ - ↑up_waves] 2) % 2 = 0 ↔ (x✝² + x✝¹ + x✝) % 2 = up_waves % 2
    simp only [Matrix.cons_val]
    --> ⊢ (↑x✝² - ↑up_waves + (↑x✝¹ - ↑up_waves) + (↑x✝ - ↑up_waves)) % 2 = 0 ↔ (x✝² + x✝¹ + x✝) % 2 = up_waves % 2
    omega
  -- Between the two boxes, we also count the harmonics with an odd sum, and bound the potential by
  -- a constant.
  --> ⊢ (∑ x ∈ indexBox N \ indexBox up_waves, …) ≤ up_tail
  refine (sum_le_sum fun j hj => ((ite_le_sup ..).trans (sup_le le_rfl (nonneg _))).trans
    (mul_le_mul_of_nonneg_right (coulombHat_waveVector_le hn (mem_sdiff.1 hj).2)
      (sq_nonneg _))).trans ?_
  --> ⊢ ∑ i ∈ indexBox N \ indexBox up_waves, (∑ k ∈ range 3, 4 * π / up_last (up_kind k) ^ 2) * ‖hat (fun x => ↑(h.solid.charge x)) (waveVector i)‖ ^ 2 ≤ up_tail
  simp only [← mul_sum, hat_charge, up_tail, mul_assoc, ← sum_product']
  --> ⊢ … * ∑ i ∈ indexBox N \ indexBox up_waves, ‖∑ i_1 ∈ range up_products ×ˢ range up_products, ↑(up_density i_1.1 i_1.2) * ∏ k, lineHarmonic (up_kind ↑k) (up_band i_1.1 ↑k) (up_band i_1.2 ↑k) (i k)‖ ^ 2 ≤ (∑ axis ∈ range 3, 4 * π / up_last (up_kind axis) ^ 2) * ((∑ x ∈ range up_products ×ˢ range up_products, |up_density x.1 x.2|) * ∑ x ∈ range up_products ×ˢ range up_products, |up_density x.1 x.2| * up_outside x.1 x.2)
  gcongr
  --> ⊢ ∑ i ∈ indexBox N \ indexBox up_waves, ‖∑ i_1 ∈ range up_products ×ˢ range up_products, ↑(up_density i_1.1 i_1.2) * ∏ k, lineHarmonic (up_kind ↑k) (up_band i_1.1 ↑k) (up_band i_1.2 ↑k) (i k)‖ ^ 2 ≤ (∑ x ∈ range up_products ×ˢ range up_products, |up_density x.1 x.2|) * ∑ x ∈ range up_products ×ˢ range up_products, |up_density x.1 x.2| * up_outside x.1 x.2
  refine (sum_sdiff_indexBox_le _ _ _ hN).trans ?_
  --> ⊢ (∑ i ∈ …, |up_density i.1 i.2|) * ∑ i ∈ …, |up_density i.1 i.2| * (∏ k, ∑ j ∈ Icc (-↑N) ↑N, ‖lineHarmonic (up_kind ↑k) (up_band i.1 ↑k) (up_band i.2 ↑k) j‖ ^ 2 - ∏ k, ∑ j ∈ Icc (-↑up_waves) ↑up_waves, ‖lineHarmonic (up_kind ↑k) (up_band i.1 ↑k) (up_band i.2 ↑k) j‖ ^ 2) ≤ (∑ x ∈ …, |up_density x.1 x.2|) * ∑ x ∈ range up_products ×ˢ range up_products, …
  push_cast [up_outside, prod_range, up_inside_eq]
  gcongr
  --> x : ℕ × ℕ;  a✝¹ : x ∈ range up_products ×ˢ range up_products;  k : Fin 3;  a✝ : k ∈ univ
  --> ⊢ ∑ j ∈ Icc (-↑N) ↑N, ‖lineHarmonic (up_kind ↑k) (up_band x.1 ↑k) (up_band x.2 ↑k) j‖ ^ 2 ≤ up_inside (up_kind ↑k) (up_band x.1 ↑k) (up_band x.2 ↑k) + 4 * ↑up_waves * up_roughness (up_kind ↑k) (up_band x.1 ↑k) (up_band x.2 ↑k) ^ 2
  exact sum_lineHarmonic_sq_le _ _ _ hn hN

end SolidChecks

end Jellium.Crystal

end Jellium.Upper.Crystal.Peaks

section Jellium.Upper.Crystal.Main

/-!
# The value of the crystal's bound

We apply `Solid.le_energy` to the crystal of the certificate. The sites that aren't listed are
independent of the origin. Their exchange with it only lowers the energy, so we may leave it out.
For the others we replace `1 / r` by whichever side of its enclosure raises the energy.
-/

open Finset Numerics

namespace Jellium.Crystal

/-- What numerics.py asserts for the upper bound. -/
structure Checks : Prop extends SolidChecks where
  spacing : 0 < up_spacing ∧ up_ripple < 1
  waves_pos : 0 < up_waves
  /-- The antiferromagnet serves only for the unpolarised gas. -/
  spins : 0 < up_ferromagnet ∨ spin_fraction = 1 / 2
  lt_bound : up_kinetic + ((up_peaks + up_tail) / cell_volume + up_hole) / 2 < upper_bound

/-- We overestimate the repulsion of a pair, and underestimate that of its mean charges. Opposite
sites have the same excess, so only the later of the two is calculated. -/
theorem Checks.exchangeCorrelation_le (h : Checks) {r : ℕ} (hr : r < up_sites) :
    h.solid.exchangeCorrelation (site r) ≤ up_excess (max r (up_minus 0 r)) := by
  wlog later : up_minus 0 r ≤ r generalizing r
  --> this : ∀ {r : ℕ}, r < up_sites → up_minus 0 r ≤ r → ⋯.solid.exchangeCorrelation (site r) ≤ up_excess (max r (up_minus 0 r))
  --> later : ¬up_minus 0 r ≤ r
  · have other := this (h.place_lt (-site r))
    --> other : up_minus 0 (place (-site r)) ≤ place (-site r) → ⋯.solid.exchangeCorrelation (site (place (-site r))) ≤ up_excess (max (place (-site r)) (up_minus 0 (place (-site r))))
    rw [h.up_minus_zero hr] at later ⊢
    --> later : ¬place (-site r) ≤ r
    --> ⊢ ⋯.solid.exchangeCorrelation (site r) ≤ up_excess (max r (place (-site r)))
    rw [h.up_minus_zero (h.place_lt _), h.site_place (by omega), neg_neg, h.place_site hr,
      Solid.exchangeCorrelation_neg, max_comm] at other
    --> other : r ≤ place (-site r) → ⋯.solid.exchangeCorrelation (site r) ≤ up_excess (max r (place (-site r)))
    exact other (by omega)
  --> later : up_minus 0 r ≤ r
  obtain ⟨below, above⟩ := Filter.eventually_and.1 (ae_mem_enclosure h.spacing)
  --> below : ∀ᵐ (x : Space), enclosure 0 x ≤ ‖x‖⁻¹;  above : ∀ᵐ (x : Space), ‖x‖⁻¹ ≤ enclosure 1 x
  rw [max_eq_left later, up_excess, ite_eq_right later.not_gt, ← h.pair_eq hr, ← h.direct_eq hr]
  --> ⊢ … ≤ ⋯.solid.pair (enclosure 1) (site r) - ⋯.solid.direct (enclosure 0) (site r)
  exact sub_le_sub (h.solid.pair_mono isPotential_inv (isPotential_enclosure 1) above _)
    (h.solid.direct_mono (isPotential_enclosure 0) isPotential_inv below _)

/-- **The upper bound**, for any density, any shape of the cell and any polarisation. -/
theorem not_isLowerBound {e : Fin 3 → Space} {up : ℕ → ℕ} (he : cellVolume e = cell_volume)
    (hup : spin_fraction = 1 / 2 → up = (· ^ 3 / 2)) (h : Checks) :
    ¬IsLowerBound e up upper_bound := fun lower => by
  --> ⊢ False
  have volume : cellVolume h.solid.basis = cell_volume := cellVolume_bodyCentred h.volume_pos
  have far (R) (hR : R ∉ (range up_sites).image site) : h.solid.exchangeCorrelation R ≤ 0 := by
    simp only [mem_image, mem_range] at hR
    --> hR : ¬∃ a < up_sites, site a = R
    have h₀ : R ≠ 0 := fun e => hR ⟨0, h.bonds_lt.pos, e ▸ h.site_zero⟩
    exact h.solid.exchangeCorrelation_nonpos h₀
      (h.twoSites_eq_kronecker h₀ (by_contra (hR ∘ exists_site)))
  refine h.lt_bound.not_ge ((h.solid.le_energy (he.trans volume.symm) far
    (h.sum_reciprocal_le h.waves_pos) (h.spins.imp (ite_eq_right ·.ne') hup) lower).trans ?_)
  --> ⊢ ⋯.solid.kineticEnergy + ((up_peaks + up_tail) / cellVolume ⋯.solid.basis + ∑ R ∈ image site (range up_sites), ⋯.solid.exchangeCorrelation R) / 2 ≤ up_kinetic + ((up_peaks + up_tail) / cell_volume + up_hole) / 2
  rw [h.kineticEnergy_eq, volume, up_hole,
    sum_image (Set.LeftInvOn.injOn fun r hr => h.place_site (mem_range.1 hr))]
  --> ⊢ up_kinetic + ((up_peaks + up_tail) / cell_volume + ∑ x ∈ range up_sites, ⋯.solid.exchangeCorrelation (site x)) / 2 ≤ up_kinetic + ((up_peaks + up_tail) / cell_volume + ∑ r ∈ range up_sites, up_excess (max r (up_minus 0 r))) / 2
  gcongr with r hr
  --> r : ℕ;  hr : r ∈ range up_sites
  --> ⊢ ⋯.solid.exchangeCorrelation (site r) ≤ up_excess (max r (up_minus 0 r))
  exact h.exchangeCorrelation_le (mem_range.1 hr)

-- Left out here: 138 repetitive declarations (IsPosDefKernel, isPosDefKernel_mul_self, lintegral, …, lowerBound_of_facts).
end Jellium.Crystal
end Jellium.Upper.Crystal.Main
open Jellium

/-- The upper bound, from its assertions in numerics.py. -/
theorem upperBound_of_facts (facts : Facts) :
    ¬IsLowerBound edge spinUp Numerics.upper_bound := by
  obtain ⟨-, -, h1, h2, h3, h4, h5, h6, h7, h8, h9, h10, h11, h12, h13, h14, h15, h16, h17, -⟩ :=
      facts
  --> h1 : 0 < Numerics.up_spacing ∧ Numerics.up_ripple < 1;  h2 : Numerics.up_bonds < Numerics.up_sites
  --> h3 : ∀ axis < 3, Numerics.up_site 0 axis = Numerics.up_reach
  --> h4 : ∀ r < Numerics.up_sites, ∀ axis < 2, Numerics.up_site r axis % 2 = Numerics.up_site r 2 % 2
  --> h5 : ∀ r < Numerics.up_sites, Numerics.up_minus r 0 = r
  --> h6 : ∀ i < Numerics.up_bonds + 1, ∀ j < Numerics.up_bonds + 1, i = j ∨ 0 < Numerics.up_minus i j
  --> h7 : 0 < Numerics.up_total
  --> h8 : ∀ r < Numerics.up_sites, ∀ s < Numerics.up_levels, ∀ t < Numerics.up_levels, Numerics.up_angle (Numerics.up_minus 0 r) t s = Numerics.up_angle r s t
  --> h9 : ∀ r < Numerics.up_sites, ∀ s < Numerics.up_levels, ∀ t < Numerics.up_levels, 0 < Numerics.up_damping r s t 0 ^ 2 + Numerics.up_damping r s t 1 ^ 2
  --> h10 : 0 < Numerics.cell_volume;  h11 : ∀ p < Numerics.up_products, 0 < Numerics.up_norm p
  --> h12 : ∀ p < Numerics.up_products, ∀ q < Numerics.up_products, p = q ∨ ∏ axis ∈ Finset.range 3, Numerics.up_factor axis p q 0 = 0
  --> h13 : ∀ p < Numerics.up_products, ∀ q < Numerics.up_products, ∀ axis < 3, ∀ j < Numerics.up_nodes / Numerics.up_stride (Numerics.up_kind axis) + 1, j = 0 ∨ j % 2 = 1 ∧ (axis < 2 ∨ Numerics.up_ferromagnet = 0) ∨ Numerics.up_factor axis p q j = 0
  --> h14 : Numerics.up_levels ≤ Numerics.up_products;  h15 : 0 < Numerics.up_waves
  --> h16 : 0 < Numerics.up_ferromagnet ∨ Numerics.spin_fraction = 1 / 2
  --> h17 : Numerics.up_kinetic + ((Numerics.up_peaks + Numerics.up_tail) / Numerics.cell_volume + Numerics.up_hole) / 2 < Numerics.upper_bound
  refine Crystal.not_isLowerBound cellVolume_edge ?_
    ⟨⟨⟨h2, h3, h4, h5, h6, h7, h8, h9⟩, h10, h11, h12, h13, h14⟩, h1, h15, h16, h17⟩
  --> ⊢ Numerics.spin_fraction = 1 / 2 → spinUp = fun x => x ^ 3 / 2
  exact fun _ => funext fun n => by unfold spinUp; /-> x✝ : Numerics.spin_fraction = 1 / 2;  n : ℕ  ⊢ n ^ 3 / 2 = n ^ 3 / 2 -/ omega

theorem main : Facts → Claim (-0.16357156) ∧ ¬Claim (-0.0506039) :=
  fun facts => ⟨lowerBound_of_facts facts, upperBound_of_facts facts⟩
```
